# The jellium model of sodium: a lower bound proved in Lean

## Problem

I want rigorous lower and upper bounds on the ground-state energy of the jellium model of sodium metal, in hartree per electron. There is one electron for each cube of side 6.448 bohr, so the Wigner–Seitz radius is 4 bohr. The electrons are nonrelativistic, have spin 1/2 and repel as 1/r, and a rigid, uniform positive background makes the system neutral. The energy includes the background's own. The n³ electrons move in all of space, and the background fills n × n × n cells, in the limit of large n.

## Result

The exact value is at least -0.079487.

## The claim in Lean 4

```lean
import Mathlib

open MeasureTheory

abbrev Space := EuclideanSpace ℝ (Fin 3)

/-- `ψ` is a normalised state of `N` electrons, of which the first `up` have spin up. -/
def IsState (N up : ℕ) (ψ : (Fin N → Space) → ℝ) : Prop :=
  ContDiff ℝ (⊤ : ℕ∞) ψ ∧ HasCompactSupport ψ ∧
    (∀ i j : Fin N, i ≠ j → (i.val < up ↔ j.val < up) → ∀ x, ψ (x ∘ Equiv.swap i j) = -ψ x) ∧
    ∫ x, ψ x ^ 2 = 1

noncomputable def kinetic {N : ℕ} (ψ : (Fin N → Space) → ℝ) : ℝ :=
  1 / 2 * ∫ x, ∑ i, ∑ k, fderiv ℝ ψ x (Pi.single i (EuclideanSpace.single k 1)) ^ 2

/-- The mean energy of `ψ`, if particles at `x` have the potential energy `V x`. -/
noncomputable def energy {N : ℕ} (V ψ : (Fin N → Space) → ℝ) : ℝ :=
  kinetic ψ + ∫ x, V x * ψ x ^ 2

/-- The edges of a cell, which has one electron and a unit of uniform positive charge. -/
noncomputable def edge : Fin 3 → Space :=
  ![!₂[6.448, 0, 0], !₂[0, 6.448, 0], !₂[0, 0, 6.448]]

/-- The electric potential at `r` of the positive charge in `n` cells along each edge. -/
noncomputable def background (n : ℕ) (r : Space) : ℝ :=
  ∫ t in Set.Icc (0 : Fin 3 → ℝ) (fun _ => n), 1 / ‖r - ∑ k, t k • edge k‖

/-- The Coulomb energy of electrons at `x` and of that positive charge. -/
noncomputable def coulomb {N : ℕ} (n : ℕ) (x : Fin N → Space) : ℝ :=
  (∑ i, ∑ j ∈ Finset.Iio i, 1 / ‖x i - x j‖) - (∑ i, background n (x i)) +
    (∫ t in Set.Icc (0 : Fin 3 → ℝ) (fun _ => n), background n (∑ k, t k • edge k)) / 2

/-- At every large enough size, every state's energy per electron is at least `bound`. -/
def Claim (bound : ℝ) : Prop :=
  ∀ᶠ n : ℕ in Filter.atTop, ∀ ψ, IsState (n ^ 3) (n ^ 3 / 2) ψ →
    n ^ 3 * bound ≤ energy (coulomb n) ψ
```

## Numerical facts

These assertions were checked in ball arithmetic. The proof assumes them, as the proposition `Facts` about exact real numbers, with their definitions in the namespace `Numerics`. A body of `...` stands for an array in the certificate.

```python
bits = 128

# ---------- Jellium/System.py
# The system, and the bounds on its energy per electron. Units are bohr and hartree.
cell_volume = 268.086587392
spin_fraction = 0.5
lower_bound = -0.079487


# ---------- Jellium/Lower/Parquet/Fixed.py
# Arithmetic in fixed point. The checker's real numbers are too slow and too large for the kernels, so we let the Nat x
# stand for x / 2^56 - 2. The offset makes room for negative numbers. A result that is out of range becomes invalid, and
# so does everything that is computed from it.
#
# A Nat must stay below 2^64, and its subtraction stops at zero, which explains the order of the terms. FixedPoint.lean,
# Winograd.lean and Sketches.lean bound the rounding errors.

# 2^28, the base in which we split the factors of a product.
def lo_limb() -> Nat:
    return 0x1000_0000

# 2^56, the number of last places in a unit.
def lo_one() -> Nat:
    return 0x100_0000_0000_0000

# The Nat that stands for 0.
def lo_zero() -> Nat:
    return 0x200_0000_0000_0000

# All Nats from this one on are invalid.
def lo_invalid() -> Nat:
    return 0xff00_0000_0000_0000

lo_ulp = 1 / lo_one()

def lo_value(x: Nat) -> Real:
    return x * lo_ulp - 2

# The integer part of x, by bisection.
def lo_round_down(x: Real, low: Nat, step: Nat) -> Nat:
    return low if step == 0 else lo_round_down(x, low if x < low + step else low + step, step // 2)

# The Nat that stands for x. We add pi / 6 rather than 1 / 2, because the checker can't decide a tie. The proof uses
# only the final test.
def lo_round(x: Real) -> Nat:
    guess = lo_round_down((x + 2) * lo_one() + pi / 6, 0, lo_zero())
    return guess if abs(lo_value(guess) - x) <= lo_ulp else lo_invalid()

# A whole product would overflow, so we multiply limbs. The product of the two lowest is below the last place.
def lo_high(a: Nat, b: Nat) -> Nat:
    return a // lo_limb() * (b // lo_limb())

def lo_low(a: Nat, b: Nat) -> Nat:
    return a // lo_limb() * (b % lo_limb()) + a % lo_limb() * (b // lo_limb())

# The product of a number between -2 and 2 and one between -1 and 1. Most terms just remove the offsets. We round up, so
# that zeros stay exact.
def lo_times(a: Nat, x: Nat) -> Nat:
    return (lo_high(a, x) + (6 * lo_one() + 16 * lo_limb()) - (16 * lo_one() - lo_low(a, x)) // lo_limb() - 2 * (a + x)
            if a <= 4 * lo_one() and lo_one() <= x and x <= 3 * lo_one() else lo_invalid())

# We subtract wherever we can, since that needs no test for overflow. So we run through each row backwards.
def lo_back(start: Nat, count: Nat, k: Nat) -> Nat:
    return start + (count - 1) - k

# The sum of count numbers, whose Nats add up to total.
def lo_sum(count: Nat, total: Nat) -> Nat:
    return total + lo_zero() - count * lo_zero() if total < lo_invalid() and count * lo_zero() <= total + lo_zero() else lo_invalid()

# n times x. One of the two differences is zero.
def lo_multiple(n: Nat, x: Nat) -> Nat:
    return lo_zero() + n * (x - lo_zero()) - n * (lo_zero() - x) if x < lo_invalid() and n * (lo_zero() - x) <= lo_zero() else lo_invalid()

# The absolute value, in units of the last place.
def lo_abs(x: Nat) -> Nat:
    return lo_zero() - x if x < lo_zero() else x - lo_zero()

# n / d times x, rounded towards zero.
def lo_fraction(n: Nat, d: Nat, x: Nat) -> Nat:
    size = n * lo_abs(x) // d
    return (lo_zero() - size if x < lo_zero() else lo_zero() + size) if x < lo_invalid() and size <= lo_zero() else lo_invalid()

def lo_plus(x: Nat, y: Nat) -> Nat:
    return lo_sum(2, x + y)

def lo_minus(x: Nat) -> Nat:
    return 2 * lo_zero() - x if x <= 2 * lo_zero() else lo_invalid()

# Long rows

# Long rows consist of stretches of eight pairs, and must be padded with zeros. We multiply them by Winograd's method: a x + b y is
# -(a - y) (b - x), plus a term from each row alone.
def lo_stretches(count: Nat) -> Nat:
    return (count + 15) // 16

def lo_padded(count: Nat) -> Nat:
    return 16 * lo_stretches(count)

# The address 16 stretch + 2 pair + i.
def lo_at(stretch: Nat, pair: Nat, i: Nat) -> Nat:
    return lo_back(16 * stretch, 16, 15 - (2 * pair + i))

# The left row is stored like this, so that the differences are positive.
def lo_raised(a: Nat) -> Nat:
    return 4 * lo_one() + a

def lo_lowered(a: Nat) -> Nat:
    return a - 4 * lo_one()

# The terms from one row alone are those that a row of zeros would give. They also test the ranges, and are tabulated for each stretch.
def lo_pair(a: Nat, b: Nat) -> Nat:
    return lo_high(a, b) + lo_low(a, b) // lo_limb() if 2 * lo_one() <= min(a, b) and max(a, b) <= 6 * lo_one() else lo_invalid()

def lo_left_pair(a: Nat, b: Nat) -> Nat:
    return lo_pair(a - lo_zero(), b - lo_zero())

def lo_right_pair(x: Nat, y: Nat) -> Nat:
    return lo_pair(lo_raised(lo_zero()) - y, lo_raised(lo_zero()) - x)

# The terms from a whole stretch, subtracted from a constant. A stretch is out of range if its mean is above 0.87 on the
# left, or below -0.87 on the right.
def lo_alone(pairs: Nat) -> Nat:
    return 190 * lo_one() - pairs if pairs <= 190 * lo_one() else lo_invalid()

# The product of two stretches, which must be above -2. The constants remove the offsets, and the 12 centres the
# rounding errors.
def lo_join(alone: Nat, high: Nat, low: Nat) -> Nat:
    rest = 254 * lo_one() - 128 * lo_limb() + 12 + (128 * lo_one() - low) // lo_limb() - alone - high
    return rest if 0 < rest else lo_invalid()

# The product of two long rows, which begin at `left` and `right`, from the total of their stretches.
def lo_long(count: Nat, left: Nat, right: Nat, total: Nat) -> Nat:
    return lo_sum(lo_stretches(count), total) if left % 16 == 0 and right % 16 == 0 else lo_invalid()

# Sketches

# Most stretches are so small that a sketch will do. It has whole multiples of some step, whose absolute values add up to about lo_span.
def lo_span() -> Nat:
    return 0x2000_0000

# The step of a stretch whose absolute values add up to size.
def lo_step(size: Nat) -> Nat:
    return (size + (lo_span() - 1)) // lo_span() if size < 128 * lo_one() else lo_invalid()

# The number of steps that comes nearest to x, plus lo_span so that it isn't negative.
def lo_steps(step: Nat, x: Nat) -> Nat:
    return (x + (step * lo_span() + step // 2) - lo_zero()) // step if 0 < step else lo_span()

# A pair of such numbers fits into one Nat, and then a single subtraction gives both of Winograd's factors.
def lo_couple(first: Nat, second: Nat) -> Nat:
    return first + 0x1_0000_0000 * second

# The product of the two halves of a couple.
def lo_cross(couple: Nat) -> Nat:
    return couple % 0x1_0000_0000 * (couple // 0x1_0000_0000)

# For that subtraction, we raise the left pair and swap the right one.
def lo_left_sketch(step: Nat, a: Nat, b: Nat) -> Nat:
    return lo_couple(lo_steps(step, lo_lowered(a)), lo_steps(step, lo_lowered(b))) + lo_couple(2 * lo_span(), 2 * lo_span())

def lo_right_sketch(step: Nat, x: Nat, y: Nat) -> Nat:
    return lo_couple(lo_steps(step, y), lo_steps(step, x))

# The terms of Winograd's identity that come from one sketch alone.
def lo_left_cross(couple: Nat) -> Nat:
    return lo_cross(couple - lo_couple(lo_span(), lo_span())) - lo_span() ** 2

def lo_right_cross(couple: Nat) -> Nat:
    return lo_cross(lo_couple(3 * lo_span(), 3 * lo_span()) - couple) - lo_span() ** 2

# The product of two sketches, from that of their steps, and from Winograd's total for their multiples.
def lo_rough(steps: Nat, total: Nat) -> Nat:
    return lo_zero() - 64 * steps + total // lo_limb() * (steps // lo_limb()) + total // lo_limb() * (steps % lo_limb()) // lo_limb()

# A product of two rows may err by so many last places. We skip two stretches if their steps multiply to at most this, and we use their
# sketches up to one limb more.
def lo_threshold(tolerance: Nat, count: Nat) -> Nat:
    return min(tolerance // (4 * lo_stretches(count)), 0x80_0000)

# Norms

# The square of x, in units of a grain that has so many last places. We round up, so that our norms are upper bounds.
def lo_square(grain: Nat, x: Nat) -> Nat:
    size = (lo_abs(x) + (grain - 1)) // grain
    return size * size

# The norm of numbers whose squares add up to total.
def lo_root(grain: Nat, total: Nat) -> Real:
    return sqrt(total) * (grain * lo_ulp)


# ---------- Jellium/Lower/SumRule/Models.py
# Taylor models, with which we check inequalities between sums of exponentials for all x >= 0.
#
# A grid divides that half-line into cells. In each cell, a model replaces a function by a polynomial and a bound on its
# error. We add and multiply the models, so that large terms can cancel before anything is estimated.
# SumRule/Taylor.lean proves these formulas.

# For grid g: how many terms of the exponential series we keep, the index of the last cell, and where cell c begins. The
# last cell is infinite, which is marked by a width of 0.
def lo_grid_order(g: Nat) -> Nat: ...
def lo_grid_last(g: Nat) -> Nat: ...
def lo_grid(g: Nat, c: Nat) -> Real: ...

def lo_grid_cells(g: Nat) -> Nat:
    return lo_grid_last(g) + 1

# A model is a sequence: at k = 0 a bound on the error, and then this many coefficients of a polynomial on [0, 1].
def lo_model_length(g: Nat) -> Nat:
    return lo_grid_order(g) + 1

# The factor for entry k, when we multiply a model by y.
def lo_model_scale(y: Real, k: Nat) -> Real:
    return abs(y) if k == 0 else y

# The coefficient of t^k in t^l times the first n terms of the series for exp(-z t).
def lo_model_series(n: Nat, z: Real, l: Nat, k: Nat) -> Real:
    return (-z) ** (k - l) / factorial(k - l) if l <= k and k < l + n else 0

# The model of (p0 + p1 x) exp(-a x) in cell c.
def lo_model(g: Nat, c: Nat, a: Real, p0: Real, p1: Real, k: Nat) -> Real:
    n = lo_grid_order(g)
    s = lo_grid(g, c)
    h = lo_grid(g, c + 1) - s
    z = a * h
    return exp(-a * s) * ((abs(p0) + abs(p1) * (s + h)) * (1 if h == 0 and 0 < a else z ** n / factorial(n)) if k == 0 else
                          (p0 + p1 * s) * lo_model_series(n, z, 0, k - 1) + p1 * h * lo_model_series(n, z, 1, k - 1))

# Where the product of entries i and j of two models goes. Terms of too high a degree count as errors.
def lo_model_slot(g: Nat, i: Nat, j: Nat) -> Nat:
    return 0 if i == 0 or j == 0 or lo_model_length(g) + 1 < i + j else i + j - 1


# ---------- Jellium/Lower/SumRule/Flow.py
# The sum-rule flow, which weakens the Hamiltonian along a polygon. SumRule/Certificate.lean deduces from these
# assertions that the ground-state energy falls by at least `lo_flow_gain`. Lengths are in bohr.
#
# Corner s of the polygon is the Hamiltonian kappa(s) T + sum over pairs of sum_j u(s, j) exp(-b(j) r^2). At end
# e = 0, 1 of side s, the moments m0, m1, m3 of the density fluctuations have the weights f0, f1, f3. These are the
# Fourier transforms of sums of Gaussians exp(-a(i) r^2).
#
# In every table, c is a cell of a grid and k is an entry of a Taylor model (see Models.py).

# The numbers of sides, of Gaussians in a weight, and of Gaussians in a potential.
def lo_flow_sides() -> Nat: ...
def lo_flow_weights() -> Nat: ...
def lo_flow_terms() -> Nat: ...
# The flow starts below erfc(alpha r) / r, where alpha is this number.
def lo_flow_screening() -> Real: ...
def lo_flow_a(i: Nat) -> Real: ...
def lo_flow_b(j: Nat) -> Real: ...
def lo_flow_kappa(s: Nat) -> Real: ...
def lo_flow_u(s: Nat, j: Nat) -> Real: ...
def lo_flow_f0(s: Nat, e: Nat, i: Nat) -> Real: ...
def lo_flow_f1(s: Nat, e: Nat, i: Nat) -> Real: ...
def lo_flow_f3(s: Nat, i: Nat) -> Real: ...

lo_flow_top = lo_flow_a(lo_flow_weights() - 1)

# Grid 0 divides x = r^2 into cells, and grid 1 divides x = q^2.
assert all(0 < lo_grid_order(g) and lo_grid(g, 0) == 0 and 0 < lo_grid(g, lo_grid_last(g))
           and lo_grid(g, lo_grid_last(g) + 1) == lo_grid(g, lo_grid_last(g)) for g in range(2))
# The exponent a(0) is the least of all, and `lo_flow_top` is the largest of the weights. In the infinite cell every
# term is past its maximum.
assert (lo_flow_kappa(0) == 1 and 0 < lo_flow_screening() and 1 <= lo_flow_a(0) * lo_grid(0, lo_grid_last(0)) and lo_flow_a(0) <= lo_flow_screening() ** 2
        and all(lo_flow_a(0) <= lo_flow_a(i) and lo_flow_a(i) <= lo_flow_top for i in range(lo_flow_weights()))
        and all(1 <= (lo_flow_b(j) - lo_flow_screening() ** 2) * lo_grid(0, lo_grid_last(0)) for j in range(lo_flow_terms())))

# Minus the slope of erfc(alpha r) - r u(r), for the first potential u. Here and below, a function is divided by its
# most slowly decaying Gaussian, so that it tends to a constant.
@table(lo_grid_cells(0), lo_model_length(0) + 1)
def lo_flow_start(c: Nat, k: Nat) -> Real:
    return lo_model(0, c, 0, 2 * lo_flow_screening() / sqrt(pi), 0, k) + sum(
        lo_model(0, c, lo_flow_b(j) - lo_flow_screening() ** 2, lo_flow_u(0, j), -2 * lo_flow_b(j) * lo_flow_u(0, j), k)
        for j in range(lo_flow_terms()))

# The Fourier transform of Gaussian i, as a function of q^2.
@table(lo_grid_cells(1), lo_flow_weights(), lo_model_length(1) + 1)
def lo_flow_spectrum(c: Nat, i: Nat, k: Nat) -> Real:
    a = lo_flow_a(i)
    return lo_model(1, c, (lo_flow_top - a) / (4 * a * lo_flow_top), 1 / sqrt(4 * pi * a) ** 3, 0, k)

# The weights f0, -f1 and f3, for n = 0, 1, 2. They multiply 1, omega and kappa omega^3.
@table(lo_grid_cells(1), lo_flow_sides(), 2, 3, lo_model_length(1) + 1)
def lo_flow_cubic(c: Nat, s: Nat, e: Nat, n: Nat, k: Nat) -> Real:
    return sum(lo_model_scale(lo_flow_f0(s, e, i) if n == 0 else -lo_flow_f1(s, e, i) if n == 1 else lo_flow_f3(s, i), k)
               * lo_flow_spectrum(c, i, k) for i in range(lo_flow_weights()))

def lo_flow_low(c: Nat, s: Nat, e: Nat, n: Nat, k: Nat) -> Real:
    return sum(lo_flow_cubic(c, s, e, n, l + 1) for l in range(k + 1)) - lo_flow_cubic(c, s, e, n, 0)

# Gaussian i of the weights, as a function of r^2.
@table(lo_grid_cells(0), lo_flow_weights(), lo_model_length(0) + 1)
def lo_flow_weight(c: Nat, i: Nat, k: Nat) -> Real:
    return lo_model(0, c, lo_flow_a(i) - lo_flow_a(0), 1, 0, k)

# The second derivatives of the Gaussians, across the radius for n = 0 and along it for n = 1.
@table(lo_grid_cells(0), 2, lo_flow_terms(), lo_model_length(0) + 1)
def lo_flow_bend(c: Nat, n: Nat, j: Nat, k: Nat) -> Real:
    return lo_model(0, c, lo_flow_b(j) - lo_flow_a(0), -2 * lo_flow_b(j), 4 * real(n) * lo_flow_b(j) ** 2, k)

# How much the waves of Gaussian i displace two electrons against each other in direction n: the mean of q_n^2
# (1 - cos q.r).
@table(lo_grid_cells(0), 2, lo_flow_weights(), lo_model_length(0) + 1)
def lo_flow_strain(c: Nat, n: Nat, i: Nat, k: Nat) -> Real:
    return lo_model(0, c, lo_flow_a(i), -2 * lo_flow_a(i), 4 * real(n) * lo_flow_a(i) ** 2, k) + lo_model(0, c, 0, 2 * lo_flow_a(i), 0, k)

# The last two tables, summed with the coefficients of the potential and of f3.
@table(lo_grid_cells(0), lo_flow_sides() + 1, 2, lo_model_length(0) + 1)
def lo_flow_bends(c: Nat, s: Nat, n: Nat, k: Nat) -> Real:
    return sum(lo_model_scale(lo_flow_u(s, j), k) * lo_flow_bend(c, n, j, k) for j in range(lo_flow_terms()))

@table(lo_grid_cells(0), lo_flow_sides(), 2, lo_model_length(0) + 1)
def lo_flow_strains(c: Nat, s: Nat, n: Nat, k: Nat) -> Real:
    return sum(lo_model_scale(lo_flow_f3(s, i), k) * lo_flow_strain(c, n, i, k) for i in range(lo_flow_weights()))

# Gaussian j of the potentials.
@table(lo_grid_cells(0), lo_flow_terms(), lo_model_length(0) + 1)
def lo_flow_term(c: Nat, j: Nat, k: Nat) -> Real:
    return lo_model(0, c, lo_flow_b(j) - lo_flow_a(0), 1, 0, k)

# What the side removes from the potential, less what the moments m0 and m3 need.
@table(lo_grid_cells(0), lo_flow_sides(), 2, lo_model_length(0) + 1)
def lo_flow_slack(c: Nat, s: Nat, e: Nat, k: Nat) -> Real:
    return (sum(lo_model_scale(lo_flow_u(s, j) - lo_flow_u(s + 1, j), k) * lo_flow_term(c, j, k) for j in range(lo_flow_terms()))
            + sum(lo_model_scale(-lo_flow_f0(s, e, i), k) * lo_flow_weight(c, i, k) for i in range(lo_flow_weights()))
            + sum(lo_model_scale(-1 / (real(n) + 1), k)
                  * sum(lo_model_scale(lo_flow_strains(c, s, n, i) * lo_flow_bends(c, s + e, n, j), k) if lo_model_slot(0, i, j) == k else 0
                        for i in range(lo_model_length(0) + 1) for j in range(lo_model_length(0) + 1)) for n in range(2)))

# The start and the slack are nonnegative, since a polynomial on [0, 1] is at least the smallest partial sum of its
# coefficients.
assert all(0 <= sum(lo_flow_start(c, l + 1) for l in range(k + 1)) - lo_flow_start(c, 0)
           for c in range(lo_grid_cells(0)) for k in range(lo_model_length(0)))
assert all(0 <= sum(lo_flow_slack(c, s, e, l + 1) for l in range(k + 1)) - lo_flow_slack(c, s, e, 0)
           for s in range(lo_flow_sides()) for e in range(2) for c in range(lo_grid_cells(0)) for k in range(lo_model_length(0)))
# By its discriminant, f0 - f1 omega + kappa f3 omega^3 is nonnegative for all omega >= 0.
assert all(0 < lo_flow_low(c, s, e, 0, k) and 0 < lo_flow_low(c, s, e, 2, k)
           and 4 * (-lo_flow_low(c, s, e, 1, k)) ** 3 <= 27 * lo_flow_low(c, s, e, 0, k) ** 2 * (lo_flow_kappa(s + e) * lo_flow_low(c, s, e, 2, k))
           for s in range(lo_flow_sides()) for e in range(2) for c in range(lo_grid_cells(1)) for k in range(lo_model_length(1)))
# Each side gives up as much kinetic energy as m3 needs.
assert all(0 < lo_flow_kappa(s + e) and lo_flow_kappa(s + e) * sum(30 * lo_flow_a(i) ** 2 * lo_flow_f3(s, i) for i in range(lo_flow_weights()))
           <= lo_flow_kappa(s) - lo_flow_kappa(s + 1) for s in range(lo_flow_sides()) for e in range(2))

# The rate at which the energy per electron falls, at end e of side s. See `gaussianGain`.
def lo_flow_rate(s: Nat, e: Nat) -> Real:
    return sum((lo_flow_f0(s, e, i) * (1 / cell_volume * sqrt(pi / lo_flow_a(i)) ** 3 - 1) + 3 * lo_flow_a(i) * lo_flow_f1(s, e, i)
                - 105 * lo_flow_a(i) ** 3 * lo_flow_kappa(s + e) * lo_flow_f3(s, i)) / 2 for i in range(lo_flow_weights()))

# The energy of jellium is at least this, plus the energy of the last Hamiltonian without any background.
lo_flow_gain = (sum((lo_flow_rate(s, 0) + lo_flow_rate(s, 1)) / 2 for s in range(lo_flow_sides()))
                - (lo_flow_screening() / sqrt(pi) + pi * (1 / cell_volume) / (2 * lo_flow_screening() ** 2)))


# ---------- Jellium/Lower/Potential/Split.py
# The split of the interaction that the sum-rule flow leaves. Divided by the last kappa, that interaction is u(r) plus
# the integral of v(q) cos(q.r). The repulsion u > 0 will pay for the pair square, and v >= e^2 (once both have the same
# units) for the plasmon square. Potential/Main.lean deduces both inequalities from these assertions.
#
# We check them with Taylor models (see SumRule/Models.py), so c is a cell of a grid, and k is an entry of a model. As
# in the flow, each function is first divided by its most slowly decaying Gaussian.

# The order of the oscillator basis, and its units. The gas measures momenta in units of lo_momentum(), and energies in
# units of kappa * lo_momentum() * lo_unit() / 2.
def lo_order() -> Nat: ...
def lo_momentum() -> Real: ...
def lo_unit() -> Real: ...

# In space, the second part is the sum of v(i) exp(-a(i) r^2), with the exponents of the flow. The amplitude e(q) is the
# sum of wave(j) exp(-wave_decay(j) q^2), in the units of the gas.
def lo_split_v(i: Nat) -> Real: ...
def lo_waves() -> Nat: ...
def lo_wave(j: Nat) -> Real: ...
def lo_wave_decay(j: Nat) -> Real: ...

# 1 / u is at most the sum of m(j) exp(-(rate(j) - a(0)) r^2). The terms cancel, so each m(j) takes two floats.
def lo_split_terms() -> Nat: ...
def lo_split_rate(j: Nat) -> Real: ...
def lo_split_digits(j: Nat, d: Nat) -> Real: ...

def lo_split_m(j: Nat) -> Real:
    return lo_split_digits(j, 0) + lo_split_digits(j, 1)

# Pair function i of the angular momentum l is the sum over n <= i of this coefficient, times the orbital of the
# relative momentum with n radial nodes.
def lo_chi(l: Nat, i: Nat, n: Nat) -> Real: ...

# The exponent of term j of e, in atomic units and after that division.
def lo_split_wave_rate(j: Nat) -> Real:
    return lo_wave_decay(j) / lo_momentum() ** 2 - 1 / (8 * lo_flow_top)

# The exponent of term j of the bound on 1 / u, in the units of the gas. It may be negative, since 1 / u grows. But it
# must exceed -1, or the term would have no matrix between the orbitals.
def lo_split_gamma(j: Nat) -> Real:
    return (lo_split_rate(j) - lo_flow_a(0)) / lo_momentum() ** 2

# Grid 2 divides x = r^2 into cells, for models of a higher order.
assert 0 < lo_grid_order(2) and lo_grid(2, 0) == 0 and 0 < lo_grid(2, lo_grid_last(2)) and lo_grid(2, lo_grid_last(2) + 1) == lo_grid(2, lo_grid_last(2))
assert (0 < cell_volume and 0 < lo_momentum() and 0 < lo_unit() and all(0 < lo_wave_decay(j) and 0 <= lo_split_wave_rate(j) for j in range(lo_waves()))
        and all(0 <= lo_split_rate(j) and 0 < 1 + lo_split_gamma(j) for j in range(lo_split_terms())))

# The models of e and of v - e^2, as functions of q^2.
@table(lo_grid_cells(1), lo_model_length(1) + 1)
def lo_split_amplitude(c: Nat, k: Nat) -> Real:
    return sum(lo_model(1, c, lo_split_wave_rate(j), lo_wave(j), 0, k) for j in range(lo_waves()))

@table(lo_grid_cells(1), lo_model_length(1) + 1)
def lo_split_unused(c: Nat, k: Nat) -> Real:
    return (sum(lo_model_scale(lo_split_v(i), k) * lo_flow_spectrum(c, i, k) for i in range(lo_flow_weights()))
            + lo_model_scale(-lo_unit() / lo_momentum() ** 2, k)
            * sum(lo_model_scale(lo_split_amplitude(c, i) * lo_split_amplitude(c, j), k) if lo_model_slot(1, i, j) == k else 0
                  for i in range(lo_model_length(1) + 1) for j in range(lo_model_length(1) + 1)))

# The models of u, of the bound on 1 / u, and of their product, as functions of r^2.
@table(lo_grid_cells(2), lo_model_length(2) + 1)
def lo_split_repulsion(c: Nat, k: Nat) -> Real:
    return (sum(lo_model(2, c, lo_flow_b(j) - lo_flow_a(0), lo_flow_u(lo_flow_sides(), j) / lo_flow_kappa(lo_flow_sides()), 0, k)
                for j in range(lo_flow_terms()))
            + sum(lo_model(2, c, lo_flow_a(i) - lo_flow_a(0), -lo_split_v(i), 0, k) for i in range(lo_flow_weights())))

@table(lo_grid_cells(2), lo_model_length(2) + 1)
def lo_split_inverse(c: Nat, k: Nat) -> Real:
    return sum(lo_model(2, c, lo_split_rate(j), lo_split_m(j), 0, k) for j in range(lo_split_terms()))

@table(lo_grid_cells(2), lo_model_length(2) + 1)
def lo_split_product(c: Nat, k: Nat) -> Real:
    return sum(lo_model_scale(lo_split_repulsion(c, i) * lo_split_inverse(c, j), k) if lo_model_slot(2, i, j) == k else 0
               for i in range(lo_model_length(2) + 1) for j in range(lo_model_length(2) + 1))

# v >= e^2.
assert all(0 <= sum(lo_split_unused(c, l + 1) for l in range(k + 1)) - lo_split_unused(c, 0)
           for c in range(lo_grid_cells(1)) for k in range(lo_model_length(1)))
# The bound on 1 / u is positive, and its product with u is at least 1.
assert all(0 < sum(lo_split_inverse(c, l + 1) for l in range(k + 1)) - lo_split_inverse(c, 0)
           and 1 <= sum(lo_split_product(c, l + 1) for l in range(k + 1)) - lo_split_product(c, 0)
           for c in range(lo_grid_cells(2)) for k in range(lo_model_length(2)))

# The double factorial (2 n + 1)!!, and the norms of the oscillator's radial functions.
@table(6 * lo_order() + 2)
def lo_odd(n: Nat) -> Real:
    return prod(real(2 * i + 3) for i in range(n))

@table(2 * lo_order() + 1, 4 * lo_order() + 1)
def lo_norm(n: Nat, l: Nat) -> Real:
    return sqrt(real(2) ** n * factorial(n) * lo_odd(l + n))

# The two factors in the matrix of the bound on 1 / u between the orbitals. They are `dilation` and `moment` in
# Potential/Pairs.lean.
@table(lo_order() + 1, 2 * lo_order() + 1, 2 * lo_order() + 1)
def lo_split_dilation(l: Nat, n: Nat, k: Nat) -> Real:
    return choose(n, k) * lo_odd(l + n) / lo_odd(l + k) * lo_norm(k, l) / lo_norm(n, l)

@table(5 * lo_order() + 1, 4 * lo_order() + 1)
def lo_split_moment(p: Nat, q: Nat) -> Real:
    return sum(lo_momentum() * lo_unit() * lo_split_m(j)
               * (lo_split_gamma(j) ** q / (1 + lo_split_gamma(j)) ** p / sqrt(2 * (1 + lo_split_gamma(j))) ** 3) for j in range(lo_split_terms()))

# The Fermi balls of all the spins have this volume together.
lo_filled = (2 * pi) ** 3 / (lo_momentum() ** 3 * cell_volume)

# If lower_bound is false, then in some gas the integral of n (lo_kinetic k^2 - lo_target), plus the two squares, is negative.
lo_kinetic = lo_momentum() / lo_unit()
lo_target = (2 * (lower_bound + 0.000000000001 - lo_flow_gain) / lo_flow_kappa(lo_flow_sides()) + sum(lo_split_v(i) for i in range(lo_flow_weights()))
             - sum(lo_split_v(i) * sqrt(pi / lo_flow_a(i)) ** 3 for i in range(lo_flow_weights())) / cell_volume) / (lo_momentum() * lo_unit())


# Left out here: 57 repetitive lines, which define up_tight, up_recur, up_leap, up_bessel_series, up_bessel, up_gegenbauer, up_legendre, up_gegenbauer_norm, up_assoc_legendre.

# ---------- Jellium/Lower/Parquet/Functions.py
# The special functions of the three-dimensional oscillator. An orbital has n radial nodes, the angular momentum l, the
# helicity m and the degree 2 n + l. These formulas repeat those of Math/Oscillator, and Values.lean proves the few that
# differ.

# Orbitals have degrees up to top, and their products up to twice that.
lo_top = 2 * lo_order()

# The coefficient of s^k in lo_heat.
def lo_heat_coefficient(l: Nat, v: Real, n: Nat, k: Nat) -> Real:
    return choose(n, k) * v ** (n - k) * lo_odd(l + n) / lo_odd(l + k)

# The same coefficient for a normalised orbital with l = 0.
def lo_laguerre(n: Nat, k: Nat) -> Real:
    return lo_heat_coefficient(0, -1, n, k) / lo_norm(n, 0)

# In ball arithmetic, an alternating sum loses most of its digits, and so does a recurrence with three terms, such as
# y(n + 2) = (a + b n) y(n + 1) - (c + d n + e n^2) y(n). The ratios y(n + 1) / y(n) lose none. This is the product of
# `count` of them, unless one is zero.
def lo_ratios(count: Nat, a: Real, b: Real, c: Real, d: Real, e: Real, n: Nat, ratio: Real) -> Real:
    return 1 if count == 0 else ratio * lo_ratios(count - 1, a, b, c, d, e, n + 1, a + b * n - (c + (d + e * n) * n) / ratio)

# A monic Laguerre polynomial of degree n in the squared length s. The orbitals have v = -1.
def lo_heat(l: Nat, v: Real, n: Nat, s: Real) -> Real:
    product = lo_ratios(n, s + v * (2 * l + 7), v * 4, v ** 2 * (4 * l + 6), v ** 2 * (4 * l + 10), v ** 2 * 4, 0, s + v * (2 * l + 3))
    return sum(lo_heat_coefficient(l, v, n, k) * s ** k for k in range(n + 1)) if product == 0 else product

# The ground state, at the squared length s.
def lo_gauss(s: Real) -> Real:
    return exp(-s / 4) / sqrt(sqrt(2 * pi) ** 3)

def lo_radial(n: Nat, l: Nat, r: Real) -> Real:
    return r ** l * (lo_heat(l, -1, n, r ** 2) / lo_norm(n, l) * lo_gauss(r ** 2))

# How many radial functions of angular momentum l have a degree below the limit.
def lo_radials(limit: Nat, l: Nat) -> Nat:
    return (limit + 1 - l) // 2

# How many of them can occur in a product of two orbitals.
def lo_products(l: Nat) -> Nat:
    return lo_radials(2 * lo_top + 1, l)

# The spherical Bessel function j_n(r). It has more digits than up_bessel, since a wide ball can't be rounded to fixed
# point.
def lo_bessel(n: Nat, r: Real) -> Real:
    def by_ratios(first: Real) -> Real:
        product = lo_ratios(n, 3 / r, 2 / r, 1, 0, 0, 0, (first - cos(r)) / r / first) * first
        return product if product != 0 else up_bessel(n, r)
    return r ** n if r == 0 else by_ratios(sin(r) / r) if 0.7 * n + pi / 1000 < r else up_bessel(n, r)

# A bound on the orbitals of some degree, at the distance y from the real points. Any 0 < tau < 1 will do.
def lo_envelope(tau: Real, degree: Nat, y: Real) -> Real:
    rate = (1 + tau ** 2) / (4 * (1 - tau ** 2))
    return exp(rate * y ** 2) * (1 / tau) ** degree * (sqrt(sqrt(pi / (2 * rate)) ** 3) / sqrt(2 * pi * (1 - tau ** 2)) ** 3)

# How far a function strays from its value in the middle of a cell, if it is bounded in a strip of this height.
def lo_spread(left: Real, middle: Real, right: Real, width: Real, height: Real, bound: Real) -> Real:
    return max(abs(left - middle), abs(right - middle)) + 2 * bound * (width / height) ** 3

# The errors of the midpoint rule for a function that is at most exp(-a x^2): from the spacing, and from the omitted nodes.
def lo_aliasing(a: Real, height: Real, spacing: Real) -> Real:
    ratio = exp(-(2 * pi * height / spacing))
    return sqrt(pi / a) * (ratio ** 1 / (1 - ratio))

def lo_omitted(a: Real, spacing: Real, count: Nat) -> Real:
    ratio = exp(-(a * (spacing * count) * spacing))
    return spacing * (ratio ** count / (1 - ratio))

# The coefficient of x^k in (a x + b)^n.
def lo_binomial(a: Real, b: Real, n: Nat, k: Nat) -> Real:
    return choose(n, k) * a ** k * b ** (n - k)

# The coefficients of the solid harmonic with the helicity m and the degree m + k.
@table(lo_order() + 1, lo_top + 1, lo_order() + 1)
def lo_solid(m: Nat, k: Nat, a: Nat) -> Real:
    return ((-1 / 2) ** a * sqrt((2 * (m + k) + 1) * factorial(2 * m + k) * factorial(k) / real(2) ** m)
            / (factorial(m + a) * factorial(a) * factorial(k - 2 * a)) if 2 * a <= k else 0)

# The overlap of the spherical orbital n with the cylindrical orbital a. Both have the helicity m and the degree m + e.
def lo_bracket(m: Nat, e: Nat, n: Nat, a: Nat) -> Real:
    return (sqrt(factorial(m + a) * factorial(a) * factorial(e - 2 * a)) / lo_norm(n, m + (e - 2 * n))
            * sum(lo_binomial(2, 1, n, k) * lo_solid(m, e - 2 * n, a - k) for k in range(a + 1)))

# Angle 0 mixes two vectors equally, and angle 1 in the ratio 1 : 2.
@table(2)
def lo_cosine(angle: Nat) -> Real:
    return 1 / sqrt(angle + 2)

@table(2)
def lo_sine(angle: Nat) -> Real:
    return sqrt(angle + 1) / sqrt(angle + 2)

# The matrix of a beam splitter with the cosine c and the sine s, for n quanta in two modes.
def lo_splitter(c: Real, s: Real, n: Nat, i: Nat, j: Nat) -> Real:
    return (sqrt(factorial(j) * factorial(n - j) / (factorial(i) * factorial(n - i)))
            * sum(lo_binomial(c, s, i, k) * lo_binomial(s, -c, n - i, j - k) for k in range(j + 1)))

# The angular momenta that couple to l1 and l2 are their partners, which we number by i <= min(l1, l2).
def lo_partner(l1: Nat, l2: Nat, i: Nat) -> Nat:
    return max(l1, l2) - min(l1, l2) + 2 * i

# The share of the harmonic e - 2 n in an axial monomial of degree e.
@table(lo_top + 1, lo_order() + 1, lo_order() + 1)
def lo_share(e: Nat, n: Nat, a: Nat) -> Real:
    return sqrt(factorial(a) * factorial(a) * factorial(e - 2 * a)) * lo_bracket(0, e, n, a) / lo_norm(n, e - 2 * n)

# Gaunt's coefficient. The product of two harmonics of helicity m has this share of the harmonic of their partner i.
def lo_gaunt(l1: Nat, l2: Nat, i: Nat, m: Nat) -> Real:
    return (sum(lo_solid(m, l1 - m, a) * sum(lo_solid(m, l2 - m, b) * lo_share(l1 + l2, min(l1, l2) - i, m + (a + b)) for b in range((l2 - m) // 2 + 1))
                for a in range((l1 - m) // 2 + 1)) if max(i, m) <= min(l1, l2) and l1 + l2 <= lo_top else 0)

# The helicity m also stands for -m.
def lo_degeneracy(m: Nat) -> Nat:
    return 1 if m == 0 else 2

@table(lo_top + 1, lo_top + 1, lo_order() + 1)
def lo_gaunt_norm(l1: Nat, l2: Nat, i: Nat) -> Real:
    return sqrt(sum(lo_degeneracy(m) * lo_gaunt(l1, l2, i, m) ** 2 for m in range(min(l1, l2) + 1)))

# Normalised over the helicities, Gaunt's coefficients become those of Clebsch and Gordan.
def lo_coupling(l1: Nat, l2: Nat, i: Nat, m: Nat) -> Real:
    return lo_gaunt(l1, l2, i, m) / lo_gaunt_norm(l1, l2, i)


# ---------- Jellium/Lower/Parquet/Layout.py
# Where the large tables keep their entries. The proof doesn't depend on their order, because the assertions decode
# every address again. See Slots.lean.

# The subshells (n, l) of helicity m have m <= l and n + l <= order. This counts those of them which have the angular
# momentum l, and whose degree 2 n + l is below the limit.
def lo_kept(limit: Nat, l: Nat) -> Nat:
    return min(lo_order() + 1 - l, lo_radials(limit, l))

# We list them in bands of four degrees, which we cross to and fro. Then neighbours have similar n and l, so that the
# zeros of a kernel come in long runs.
def lo_rank(n: Nat, l: Nat) -> Nat:
    band = (2 * n + l) // 4
    return (64 * band + (l if band % 2 == 0 else 63 - l)) * 64 + n

# The place of a subshell in that list.
@table(lo_order() + 1, lo_order() + 1, lo_order() + 1)
def lo_position(m: Nat, n: Nat, l: Nat) -> Nat:
    return sum(1 if lo_rank(k, m + i) < lo_rank(n, l) else 0 for i in range(lo_order() + 1 - m) for k in range(lo_order() + 1 - (m + i)))

# The subshells whose degree is below the limit are among the first so many.
@table(lo_order() + 1, lo_top + 2)
def lo_below(m: Nat, limit: Nat) -> Nat:
    return sum(lo_kept((limit + 3) // 4 * 4, m + l) for l in range(lo_order() + 1))

lo_longest = lo_below(0, lo_top + 1)

# The subshell at the place a, as 64 n + l.
@table(lo_order() + 1, lo_padded(lo_longest))
def lo_subshell(m: Nat, a: Nat) -> Nat:
    return sum(64 * n + l if m <= l and lo_position(m, n, l) == a else 0 for l in range(lo_order() + 1) for n in range(lo_order() + 1 - l))

def lo_n(m: Nat, a: Nat) -> Nat:
    return lo_subshell(m, a) // 64

def lo_l(m: Nat, a: Nat) -> Nat:
    return lo_subshell(m, a) % 64

# The two maps are inverse to each other.
assert all(m <= lo_l(m, a) and lo_n(m, a) + lo_l(m, a) <= lo_order() and lo_position(m, lo_n(m, a), lo_l(m, a)) == a
           for m in range(lo_order() + 1) for a in range(lo_below(m, lo_top + 1)))
assert all(l < m or lo_position(m, n, l) < lo_below(m, limit) and lo_n(m, lo_position(m, n, l)) == n and lo_l(m, lo_position(m, n, l)) == l
           for m in range(lo_order() + 1) for limit in range(lo_top + 2) for l in range(lo_order() + 1) for n in range(lo_kept(limit, l)))

# The shapes of the tables

# The large tables are ragged. Each consists of boxes (h, u, v). A box has copies j, a copy has rows r, and a row has
# entries k. These are the three axes of the box.
def lo_pick(axis: Nat, copies: Nat, rows: Nat, length: Nat) -> Nat:
    return copies if axis == 0 else rows if axis == 1 else length

# Shapes 0 to 9 are for the stages of a rotation. In Rotation.lean, `content` says what their indices mean.
def lo_copies(h: Nat, u: Nat, v: Nat) -> Nat:
    return lo_order() + 1 - h - (u + v + 1) // 2

def lo_rows(s: Nat, h: Nat, u: Nat, v: Nat) -> Nat:
    return v // 2 + 1 if s == 1 or s == 7 else u // 2 + 1 if s == 2 or s == 6 else 0 if s == 5 and u % 2 == 1 else h + 1

def lo_length(s: Nat, h: Nat, u: Nat, v: Nat) -> Nat:
    return u // 2 + 1 if s == 1 or s == 7 else v // 2 + 1 if s == 2 or s == 6 else h + 1 if s == 3 or s == 4 else v + 1 if s == 5 else min(u, v) + 1

# The size of the square matrix (a, b) of each kind in lo_matrix.
def lo_width(kind: Nat, a: Nat, b: Nat) -> Nat:
    return (min(a, b) + 1 if kind <= 1 and a + b <= lo_top or (kind == 5 or kind == 6) and a <= b and b <= lo_order() else
            b // 2 + 1 if (kind == 2 or kind == 3) and 2 * a + b <= lo_top else
            b + 1 if kind == 4 and a <= 1 else 0)

# How many radial functions the first vector of a kernel can have, if the other two have the angular momenta l1 and l2,
# and n radial nodes together. This is for the lowest partner, and each further one leaves room for one less.
def lo_room(n: Nat, l1: Nat, l2: Nat) -> Nat:
    return lo_order() + 1 - n - max(l1, l2)

# How many angular momenta the first vector can have.
def lo_partners(n: Nat, l1: Nat, l2: Nat) -> Nat:
    return min(min(l1, l2) + 1, lo_room(n, l1, l2))

# Of the weight we keep one triangle. The row of a subshell starts with the stretch that holds the diagonal.
def lo_corner(position: Nat) -> Nat:
    return position // 16 * 16

# The product of the radial functions n1, l1 and n2, l2 is a sum of narrower ones, with n <= n1 + n2 and the angular momentum l1 + l2.
#                              h          u    v    j    r         k
# 10  matrices                 kind       a    b         row       column
# 11  kernels                  n1 + n2    l1   l2   n1   partner   n0
# 12  kernels at a node        n1 + n2    l1   l2        n1        partner
# 13  columns of the factors   m          n2   l2                  factor
# 14  the weight               m          n1   l1                  position 2, from the corner
# 15  angular parts            m          l1   l2                  n
# 16  multipoles               l1 + l2                   n         l // 2
# 17  tails                    m          l1   l2        n1        n2
# 18  products of two radials  n2         l1   l2        n1        n
# 19  matrices of a kernel     n1 + n2    l1   l2        n1        m
def lo_extent(axis: Nat, s: Nat, h: Nat, u: Nat, v: Nat) -> Nat:
    return (lo_pick(axis, lo_copies(h, u, v), lo_rows(s, h, u, v), lo_length(s, h, u, v)) if s < 10 else
            lo_pick(axis, 1, lo_width(h, u, v), lo_width(h, u, v)) if s == 10 else
            lo_pick(axis, h + 1, lo_partners(h, u, v), lo_room(h, u, v)) if s == 11 else
            lo_pick(axis, 1, h + 1, lo_partners(h, u, v)) if s == 12 else
            lo_pick(axis, 1, 1, 2) if s == 13 and h <= v and u + v <= lo_order() else
            lo_pick(axis, 1, 1, lo_padded(lo_below(h, lo_top + 1) - lo_corner(lo_position(h, u, v)))) if s == 14 and h <= v and u + v <= lo_order() else
            lo_pick(axis, 1, 1, lo_padded(lo_top + 1 - (u + v))) if s == 15 and h <= u and u <= v and v <= lo_order() else
            lo_pick(axis, 1, lo_top + 1 - h, h // 2 + 1) if s == 16 and u + v == 0 else
            lo_pick(axis, 1, lo_order() + 1 - u, lo_order() + 1 - v) if s == 17 and h <= u and u <= v and (u + v) % 2 == 0 else
            lo_pick(axis, 1, lo_order() + 1 - u, lo_padded(lo_order() + 1 - u + h)) if s == 18 and u <= v and h + v <= lo_order() else
            lo_pick(axis, 1, h + 1, min(u, v) + 1) if s == 19 and 0 < lo_room(h, u, v) else 0)

# Addresses

# The boxes of all shapes follow each other, in an order that suits the caches. The proof uses only the assertion at the end.
lo_shapes = 20
lo_side = lo_top + 1
lo_boxes = lo_side ** 3

# A rotation conserves the degree 2 h + u + v. The even ones come first, since the linear terms need no others.
def lo_even_first(degree: Nat) -> Nat:
    return (degree if degree % 2 == 0 else degree + lo_side) // 2

# The number of a box.
def lo_number(s: Nat, h: Nat, u: Nat, v: Nat) -> Nat:
    return (s * lo_side + (lo_even_first(2 * h + u + v) if s < 10 else v)) * lo_side * lo_side + (h * lo_side + u if s < 11 or s == 13 else u * lo_side + h)

# The inverse of lo_number gives h, u or v.
def lo_index(axis: Nat, b: Nat) -> Nat:
    s = b // lo_boxes
    h = (b // lo_side if s < 11 or s == 13 else b) % lo_side
    u = (b if s < 11 or s == 13 else b // lo_side) % lo_side
    rest = b // lo_side // lo_side
    return lo_pick(axis, h, u, 2 * rest % lo_side - (2 * h + u) if s < 10 else rest % lo_side)

def lo_box_extent(axis: Nat, b: Nat) -> Nat:
    h = lo_index(0, b)
    u = lo_index(1, b)
    v = lo_index(2, b)
    return lo_extent(axis, b // lo_boxes, h, u, v) if lo_number(b // lo_boxes, h, u, v) == b else 0

@table(lo_shapes * lo_boxes)
def lo_volume(b: Nat) -> Nat:
    return prod(lo_box_extent(axis, b) for axis in range(3))

# The position of a box, in the sequence of all shapes.
@table(lo_shapes * lo_boxes + 1)
def lo_start(b: Nat) -> Nat:
    return 0 if b == 0 else lo_start(b - 1) + lo_volume(b - 1)

@table(lo_shapes + 1)
def lo_base(s: Nat) -> Nat:
    return lo_start(s * lo_boxes)

# The number of entries in a table of the shape s.
def lo_size(s: Nat) -> Nat:
    return lo_base(s + 1) - lo_base(s)

# How many entries of a stage have an even degree.
def lo_even_size(s: Nat) -> Nat:
    return lo_start(s * lo_boxes + lo_even_first(1) * lo_side ** 2) - lo_base(s)

# One Nat holds the address of a box in its table, then 12 bits for the number of rows in a copy, and 12 for their
# length.
@table(lo_shapes * lo_boxes)
def lo_box(b: Nat) -> Nat:
    return ((lo_start(b) - lo_base(b // lo_boxes)) * 0x1000 + lo_box_extent(1, b)) * 0x1000 + lo_box_extent(2, b)

# The address at which a row begins.
def lo_row(s: Nat, h: Nat, u: Nat, v: Nat, j: Nat, r: Nat) -> Nat:
    box = lo_box(lo_number(s, h, u, v))
    return box // 0x100_0000 + (j * (box // 0x1000 % 0x1000) + r) * (box % 0x1000)

# The box that holds a position, by bisection. The table that follows usually spares us that.
def lo_owner(position: Nat, b: Nat, step: Nat) -> Nat:
    return b if step == 0 else lo_owner(position, b + step if lo_start(min(b + step, lo_shapes * lo_boxes)) <= position else b, step // 2)

@table(lo_base(lo_shapes) // 32 + 1)
def lo_page_owner(page: Nat) -> Nat:
    return lo_owner(32 * page, 0, 0x100_0000)

@table(lo_shapes * lo_boxes)
def lo_label(b: Nat) -> Nat:
    return ((lo_index(0, b) * 0x100 + lo_index(1, b)) * 0x100 + lo_index(2, b)) * 0x100

# The slot at a position is a Nat with its six indices. It has 8 bits for each of h, u, v and j, and 12 for each of r
# and k.
def lo_locate(position: Nat) -> Nat:
    guess = lo_page_owner(position // 32)
    b = guess if position < lo_start(guess + 1) else lo_owner(position, 0, 0x100_0000)
    box = lo_box(b)
    offset = position - lo_start(b)
    row = offset // (box % 0x1000)
    copy = row // (box // 0x1000 % 0x1000)
    return ((lo_label(b) + copy) * 0x1000 + (row - copy * (box // 0x1000 % 0x1000))) * 0x1000 + (offset - row * (box % 0x1000))

# The six indices that belong to an address. We have room to store them only for the shapes that every node needs.
lo_stored = lo_base(12)

@table(lo_base(18) - lo_stored)
def lo_slots(i: Nat) -> Nat:
    return lo_locate(lo_stored + i)

def lo_slot(s: Nat, address: Nat) -> Nat:
    return lo_locate(lo_base(s) + address) if s < 12 or 18 <= s else lo_slots(lo_base(s) - lo_stored + address)

def lo_h(slot: Nat) -> Nat:
    return slot // 0x1_0000_0000_0000

def lo_u(slot: Nat) -> Nat:
    return slot // 0x100_0000_0000 % 0x100

def lo_v(slot: Nat) -> Nat:
    return slot // 0x1_0000_0000 % 0x100

def lo_j(slot: Nat) -> Nat:
    return slot // 0x100_0000 % 0x100

def lo_r(slot: Nat) -> Nat:
    return slot // 0x1000 % 0x1000

def lo_k(slot: Nat) -> Nat:
    return slot % 0x1000

# This is 1 if the indices have an address within the table, from which we get them back.
def lo_decodes(s: Nat, h: Nat, u: Nat, v: Nat, j: Nat, r: Nat, k: Nat) -> Nat:
    address = lo_row(s, h, u, v, j, r) + k
    x = lo_slot(s, address)
    return 1 if address < lo_size(s) and lo_h(x) == h and lo_u(x) == u and lo_v(x) == v and lo_j(x) == j and lo_r(x) == r and lo_k(x) == k else 0

def lo_boxes_decode(h: Nat, u: Nat, v: Nat) -> Nat:
    return 1 if all(lo_decodes(s, h, u, v, j, r, k) == 1 for s in range(lo_shapes) for j in range(lo_extent(0, s, h, u, v))
                    for r in range(lo_extent(1, s, h, u, v)) for k in range(lo_extent(2, s, h, u, v))) else 0

# The constants in our error bounds hold up to the order 49.
assert 3 <= lo_order() and lo_order() <= 49
# An address in the small matrices must fit into a job (see lo_pack).
assert lo_size(10) <= 0x100_0000
assert all(lo_boxes_decode(b % lo_side, b // lo_side % lo_side, b // lo_side // lo_side) == 1 for b in range(lo_boxes))


# ---------- Jellium/Lower/Parquet/Packing.py
# How the data compress the given kernels, which f numbers. Nothing here needs a proof, since whatever comes out is our
# certificate.

# The data give so many kernels.
lo_kernels = 5

# Each coefficient is a whole multiple of a quantum.
def lo_quantum(f: Nat, n1: Nat, l1: Nat, parity: Nat, order: Nat) -> Nat: ...

# The multiples follow each other in a stream of bits, in Huffman's code. Three grades, one for each vector, tell how large to expect the
# next one, and so which code book it uses.
def lo_stream(i: Nat) -> Nat: ...
def lo_grade(f: Nat, vector: Nat, n: Nat, l: Nat, parity: Nat, order: Nat) -> Nat: ...
def lo_book(grade: Nat, head: Nat) -> Nat: ...

def lo_slot_grade(f: Nat, x: Nat) -> Nat:
    order = lo_h(x) + max(lo_u(x), lo_v(x)) + lo_r(x) + lo_k(x)
    l0 = lo_partner(lo_u(x), lo_v(x), lo_r(x))
    return 0 if lo_order() < order else (lo_grade(f, 1, lo_j(x), lo_u(x), l0 % 2, order) - lo_grade(f, 0, lo_k(x), l0, lo_v(x) % 2, order)
                                         - lo_grade(f, 2, lo_h(x) - lo_j(x), lo_v(x), lo_u(x) % 2, order))

@table(57)
def lo_bit(n: Nat) -> Nat:
    return 2 ** n

# The last count bits before the position stop. Each entry of the stream has 32, and the first entry is only padding.
def lo_read(stop: Nat, count: Nat) -> Nat:
    word = stop // 32
    return (lo_stream(word) * 0x1_0000_0000 + lo_stream(word + 1)) // lo_bit(32 - stop % 32) % lo_bit(count)

# An entry of a book has the length of the code word, the first three digits of the multiple, and the number of those that follow.
def lo_entry(start: Nat, grade: Nat) -> Nat:
    return lo_book(grade, lo_read(start + 15, 15))

# Where the multiple ends that begins at start.
def lo_stop(start: Nat, entry: Nat) -> Nat:
    return start + entry % 16 + (entry // 64 - 1)

# Only one core can run through the stream. So it just notes where each group of eight multiples starts. The grade 0 takes no bits.
lo_groups = lo_size(11) // 8 + 1

# The grades of a group, with one byte for each.
@table(lo_kernels * lo_groups)
def lo_grades(group: Nat) -> Nat:
    first = 8 * (group % lo_groups)
    return sum(lo_slot_grade(group // lo_groups, lo_slot(11, first + i)) * lo_bit(8 * i) for i in range(min(8, lo_size(11) - first)))

def lo_skip(start: Nat, grades: Nat) -> Nat:
    return start if grades == 0 else lo_skip(lo_stop(start, lo_entry(start, grades % 256)), grades // 256)

@table(lo_kernels * lo_groups)
def lo_group_start(group: Nat) -> Nat:
    return 0 if group == 0 else lo_skip(lo_group_start(group - 1), lo_grades(group - 1))

# The binary digits of the multiple i of a group.
def lo_digits(group: Nat, i: Nat) -> Nat:
    start = lo_skip(lo_group_start(group), lo_grades(group) % lo_bit(8 * i))
    entry = lo_entry(start, lo_grades(group) // lo_bit(8 * i) % 256)
    more = entry // 64 - 1
    return (entry // 16 - 4 * more) * lo_bit(more) + lo_read(lo_stop(start, entry), more)

# A coefficient in fixed point. The last digit of its multiple is the sign.
def lo_unpack(f: Nat, n0: Nat, l0: Nat, n1: Nat, l1: Nat, n2: Nat, l2: Nat) -> Nat:
    half = (l0 + l1 + l2) // 2
    address = lo_row(11, n1 + n2, l1, l2, n1, half - max(l1, l2)) + n0
    digits = lo_digits(f * lo_groups + address // 8, address % 8)
    quantum = lo_quantum(f, n1, l1, l0 % 2, n0 + n1 + n2 + half)
    return lo_zero() + quantum * (digits // 2) - quantum * (digits % 2 * digits)


# ---------- Jellium/Lower/Parquet/Kernels.py
# The kernels of the certificate, and the rotations that take them into each channel. A coefficient is a Nat in fixed
# point. Its indices n0, l0, n1, l1, n2, l2 are the radial nodes and the angular momenta of its three vectors.
# Certificate.lean says which functions these tables stand for, and Rotation.lean proves the stages and their errors.

# The number of spin states that the electrons use.
lo_species = 1 if spin_fraction == 0 or spin_fraction == 1 else 2

# The basis has the kernels with n0 + n1 + n2 below this.
def lo_nodal(l0: Nat, l1: Nat, l2: Nat) -> Nat:
    return lo_order() + 1 - (l0 + l1 + l2) // 2 if (l0 + l1 + l2) % 2 == 0 and l0 <= l1 + l2 and l1 <= l0 + l2 and l2 <= l0 + l1 else 0

# The given kernels. Number 0 belongs to the cubic square, 1 to the pair square, and 2 to the square of one-body operators.
# Numbers 3 and 4 are the parts of the linear term that we book in the direct and in the exchange channel.
# The first one-body operator is odd, since it goes with the density.
def lo_given(f: Nat, n0: Nat, l0: Nat, n1: Nat, l1: Nat, n2: Nat, l2: Nat) -> Nat:
    return lo_unpack(f, n0, l0, n1, l1, n2, l2) if n0 + n1 + n2 < lo_nodal(l0, l1, l2) and not (f == 2 and n1 + l1 + l0 % 2 == 0) else lo_zero()

# The strength of the linear term of the cubic square.
def lo_strength() -> Real: ...

lo_fixed_strength = lo_round(lo_strength())

# The cubic square (f < 3) and the linear term in the channels of pairs, charge and spin, with the channel's own transfer first.
def lo_unmixed(f: Nat, n0: Nat, l0: Nat, n1: Nat, l1: Nat, n2: Nat, l2: Nat) -> Nat:
    def pair(g: Nat) -> Nat:
        return lo_given(g, n0, l0, n2, l2, n1, l1)
    def direct(g: Nat) -> Nat:
        return lo_given(g, n1, l1, n0, l0, n2, l2)
    def exchange(g: Nat) -> Nat:
        return lo_given(g, n1, l1, n2, l2, n0, l0)
    return (pair(0) if f == 0 else
            lo_plus(lo_multiple(lo_species, direct(0)), lo_minus(exchange(0))) if f == 1 else
            exchange(0) if f == 2 else
            lo_plus(lo_times(lo_fixed_strength, pair(0)), lo_plus(pair(4), lo_minus(pair(3)))) if f == 3 else
            lo_plus(lo_multiple(lo_species, direct(3)), exchange(4)) if f == 4 else
            exchange(4))

# The pair square's wave function i has these coefficients, in the orbitals n <= i of the relative momentum.
@table(lo_order() + 1, lo_order() + 1, lo_order() + 1)
def lo_fixed_chi(l: Nat, i: Nat, n: Nat) -> Nat:
    return lo_round(lo_chi(l, i, n) if n <= i else 0)

# The linear term of the pair square.
def lo_repulsion(n0: Nat, l0: Nat, n1: Nat, l1: Nat, n2: Nat, l2: Nat) -> Nat:
    return lo_sum(lo_order() + 1, sum(lo_times(lo_fixed_chi(l1, i, n1), lo_given(1, n0, l0, i, l1, n2, l2)) for i in range(lo_order() + 1)))

# Rotations

# A rotation mixes the last two vectors of a kernel. Its nine stages apply the first five kinds of matrices. Kinds 0 and
# 1 lead to helicities and back, 2 and 3 lead to cylindrical orbitals and back, and 4 is a beam splitter. Kinds 5 and 6
# give multipoles.
def lo_matrix(kind: Nat, a: Nat, b: Nat, i: Nat, k: Nat) -> Real:
    return (lo_coupling(a, b, k, i) if kind == 0 else
            lo_degeneracy(k) * lo_coupling(a, b, i, k) if kind == 1 else
            lo_bracket(a, b, k, i) if kind == 2 else
            lo_bracket(a, b, i, k) if kind == 3 else
            lo_splitter(lo_cosine(a), lo_sine(a), b, i, k) if kind == 4 else
            lo_gaunt(a, b, k, i) if kind == 5 else
            lo_gaunt(a, b, i, k))

@table(lo_size(10))
def lo_fixed_matrix(address: Nat) -> Nat:
    x = lo_slot(10, address)
    return lo_round(lo_matrix(lo_h(x), lo_u(x), lo_v(x), lo_r(x), lo_k(x)))

# Each entry of stage s + 1 is the product of a row of a matrix with a row of stage s. The matrix depends on the box of the latter.
def lo_kind(s: Nat) -> Nat:
    return 0 if s == 0 else 2 if s <= 2 else 4 if s <= 5 else 3 if s <= 7 else 1

def lo_matrix_a(angle: Nat, s: Nat, h: Nat, u: Nat) -> Nat:
    return u if s == 0 or s == 8 else angle if 3 <= s and s <= 5 else h

def lo_matrix_b(s: Nat, h: Nat, u: Nat, v: Nat) -> Nat:
    return u if s == 1 or s == 7 else h if s == 3 or s == 4 else v

# A job says where the two rows are, and how long. Its lowest 7 bits hold the length, the next 24 the address in the
# matrices, and the rest that in the stage.
def lo_pack(angle: Nat, s: Nat, h: Nat, u: Nat, v: Nat, j: Nat, r: Nat, i: Nat) -> Nat:
    return ((lo_row(s, h, u, v, j, r) * 0x100_0000 + lo_row(10, lo_kind(s), lo_matrix_a(angle, s, h, u), lo_matrix_b(s, h, u, v), 0, i)) * 128
            + lo_length(s, h, u, v))

def lo_count(job: Nat) -> Nat:
    return job % 128

# The term k of a job multiplies this entry of a matrix by the entry at the address lo_right.
def lo_left(job: Nat, k: Nat) -> Nat:
    return lo_fixed_matrix(lo_back(job // 128 % 0x100_0000, lo_count(job), k))

def lo_right(job: Nat, k: Nat) -> Nat:
    return lo_back(job // 0x8000_0000, lo_count(job), k)

# The job for an entry of stage s + 1.
def lo_route(angle: Nat, s: Nat, h: Nat, u: Nat, v: Nat, j: Nat, r: Nat, k: Nat) -> Nat:
    return (lo_pack(angle, s, k + r, h + (u - 2 * k), h + (v - 2 * r), j, k, h) if s == 0 else
            lo_pack(angle, s, max(k, r) - min(k, r), 2 * min(k, r) + u, 2 * (h - max(k, r)) + v, j, min(k, r), h - max(k, r)) if s == 2 else
            lo_pack(angle, s, h + u // 2, k, v - k, j, r + u // 2, r) if s == 4 else
            lo_pack(angle, s, r + k, 2 * h, u - 2 * r + (v - 2 * k), j, r, u - 2 * r) if s == 5 else
            lo_pack(angle, s, k, 2 * r + u - k, 2 * (h - r) + v - k, j, h - r, r) if s == 7 else
            lo_pack(angle, s, h, u, v, j, r, k) if s == 8 else
            lo_pack(angle, s, h, u, v, j, k, r))

def lo_job(angle: Nat, s: Nat, address: Nat) -> Nat:
    x = lo_slot(s + 1, address)
    return lo_route(angle, s, lo_h(x), lo_u(x), lo_v(x), lo_j(x), lo_r(x), lo_k(x))

# Where the last stage keeps a coefficient.
def lo_place(n0: Nat, l0: Nat, n1: Nat, l1: Nat, n2: Nat, l2: Nat) -> Nat:
    return lo_row(9, n1 + n2, l1, l2, n0, n1) + (l0 - lo_partner(l1, l2, 0)) // 2

# Rounding errors

# The Euclidean norm of the errors in a table of this shape, if each is so many units in the last place.
def lo_rounding(s: Nat, units: Nat) -> Real:
    return sqrt(lo_size(s)) * (units * lo_ulp)

# The number of terms in the sum for an entry. For a stage we count the sums that it feeds.
def lo_terms(s: Nat, h: Nat, u: Nat, v: Nat, k: Nat) -> Nat:
    return lo_partners(h, u, v) if s == 19 else lo_room(h, u, v) - k if s == 12 else lo_length(s, h, u, v)

# The Euclidean norm of the errors in a table of sums, if each term adds two units.
@table(lo_shapes)
def lo_summing(s: Nat) -> Real:
    def box(h: Nat, u: Nat, v: Nat) -> Nat:
        rows = lo_extent(0, s, h, u, v) * lo_extent(1, s, h, u, v)
        return 0 if rows == 0 else rows * sum((lo_terms(s, h, u, v, k) * 2) ** 2 for k in range(lo_extent(2, s, h, u, v)))
    return sqrt(sum(box(h, u, v) for h in range(lo_side) for u in range(lo_side) for v in range(lo_side))) * lo_ulp

# What an error has become at stage s. Stages 3 and 9 count the helicities of both signs.
def lo_through(s: Nat, error: Real) -> Real:
    return error + lo_rounding(0, 2) if s == 0 else sqrt(2 if s == 3 else 1) * (sqrt(2 if s == 9 else 1) * lo_through(s - 1, error) + lo_summing(s - 1))

# A tail (leg = 0) needs one rotation, and the self-energy needs two.
def lo_rotation_error(leg: Nat) -> Real:
    return lo_through(9, 0 if leg == 0 else lo_through(9, 0))

# This also includes the rounding in lo_repulsion.
def lo_kernel_error(leg: Nat) -> Real:
    return lo_rotation_error(leg) + lo_rounding(11, (lo_order() + 1) * 2)


# ---------- Jellium/Lower/Parquet/Weight.py
# The weight is the propagator of the cubic square, up to a factor. It is a radial step function, and we need its
# matrices between orbitals at each node. This file prepares them. It finds the overlaps of the weight with single
# orbitals, then a smooth function with the same overlaps, and then the expansion of each product of two radial
# functions. Check.py does the remaining sums, and Gram.lean proves the result.

# The momenta are cut into zones, and each zone into equal cells. The weight is constant on each zone, and beyond the last.
def lo_zones() -> Nat: ...
def lo_parts() -> Nat: ...
def lo_border(zone: Nat) -> Real: ...
def lo_zone_weight(zone: Nat) -> Real: ...

# The weight is at most twice this.
def lo_boost() -> Nat: ...

lo_cells = lo_zones() * lo_parts()

# The cell c starts at this momentum.
@table(lo_cells + 1)
def lo_edge(c: Nat) -> Real:
    zone = c // lo_parts()
    return lo_border(zone) + (lo_border(zone + 1) - lo_border(zone)) * (c % lo_parts() / lo_parts())

def lo_weight(c: Nat) -> Real:
    return lo_zone_weight(c // lo_parts())

assert lo_edge(0) == 0
assert all(lo_edge(c) < lo_edge(c + 1) for c in range(lo_cells))
assert all(0 < lo_weight(c) and lo_weight(c) <= 2 * lo_boost() for c in range(lo_cells + 1))

# The weight is its last value, plus these multiples of the balls that end with each cell.
@table(lo_cells)
def lo_jump(c: Nat) -> Real:
    return lo_weight(c) - lo_weight(c + 1)

# The first vector of the kernels runs through 0 and equally spaced nodes. It is a transfer if leg = 0, and a momentum if leg = 1.
# Only the first nodes are active, and need the weight.
def lo_nodes() -> Nat: ...
def lo_spacing() -> Real: ...
def lo_active() -> Nat: ...

assert 0 < lo_spacing()

def lo_node(j: Nat) -> Real:
    return 0 if j == 0 else lo_spacing() * (1 / 2 + (j - 1))

# The overlaps with the orbitals

# At a node, the weight is a sum of balls around a point on the axis. We need its overlaps with the orbitals.
# They are integrals over the Fourier transforms, which we take by the midpoint rule.
def lo_radii() -> Nat: ...
def lo_radius_spacing() -> Real: ...
def lo_radius_height() -> Real: ...

assert 0 < lo_radii() and 0 < lo_radius_spacing() and 0 < lo_radius_height()

def lo_radius(i: Nat) -> Real:
    return lo_radius_spacing() * (1 / 2 + i)

# In the variable of a product of two orbitals, momenta are multiplied by 2, or by sqrt(3) if leg = 1.
def lo_ball_radius(leg: Nat, c: Nat) -> Real:
    return sqrt(4 - leg) * lo_edge(c + 1)

def lo_ball_transform(size: Real, r: Real) -> Real:
    return size ** 3 * (lo_bessel(1, size / 2 * r) / (size / 2 * r))

# The Fourier transform of all the balls together.
@table(2, lo_radii())
def lo_spectrum(leg: Nat, i: Nat) -> Real:
    return sum(0 if lo_jump(c) == 0 else lo_jump(c) * lo_ball_transform(lo_ball_radius(leg, c), lo_radius(i)) for c in range(lo_cells))

# An orbital is its own Fourier transform, up to a factor.
@table(lo_top + 1, lo_top + 1, lo_radii())
def lo_hankel(l: Nat, n: Nat, i: Nat) -> Real:
    return lo_radius(i) ** 2 * lo_radial(n, l, lo_radius(i))

# A Bessel function moves the balls to the node j.
@table(2, lo_active(), lo_top + 1, lo_radii())
def lo_shifted(leg: Nat, j: Nat, l: Nat, i: Nat) -> Real:
    return lo_bessel(l, lo_node(j) / (leg + 1) / 2 * lo_radius(i)) * lo_spectrum(leg, i)

# The overlap of the weight with the orbital n, l.
@table(2, lo_active(), lo_top + 1, lo_top + 1)
def lo_moment(leg: Nat, j: Nat, l: Nat, n: Nat) -> Real:
    return (-1) ** (n + l) * sqrt(2 * l + 1) * sqrt(4 * pi) * (
        4 * pi * lo_weight(lo_cells) * lo_radial(n, l, 0)
        + lo_radius_spacing() * sum(lo_hankel(l, n, i) * lo_shifted(leg, j, l, i) for i in range(lo_radii()))) if n < lo_products(l) else 0

# A bound on the integrand for one ball, at the distance y from the real line. It gives the error of the midpoint rule.
def lo_ball_growth(size: Real, y: Real) -> Real:
    return 100 * size ** 3 * real(2) ** (2 * lo_top) * exp(0.43 * y ** 2 + (lo_spacing() * lo_active() + size) / 2 * y)

def lo_ball_error(size: Real) -> Real:
    return (lo_ball_growth(size, lo_radius_height()) * lo_aliasing(0.14, lo_radius_height(), lo_radius_spacing())
            + lo_ball_growth(size, 0.1) * lo_omitted(0.14, lo_radius_spacing(), lo_radii()))

assert all(sum(abs(lo_jump(c)) * lo_ball_error(lo_ball_radius(leg, c)) for c in range(lo_cells)) <= 1e-24 for leg in range(2))

# The products of two orbitals

# Gauss's rule for products of two orbitals. Each point takes two floats.
def lo_point_digits(p: Nat, d: Nat) -> Real: ...

def lo_point(p: Nat) -> Real:
    return lo_point_digits(p, 0) + lo_point_digits(p, 1)

@table(lo_top + 1, lo_top + 1, lo_top + 1)
def lo_at_point(l: Nat, n: Nat, p: Nat) -> Real:
    return lo_radial(n, l, lo_point(p))

# The root of the volume of a point.
@table(lo_top + 1)
def lo_point_root(p: Nat) -> Real:
    return 1 / sqrt(sum(lo_at_point(0, n, p) ** 2 for n in range(lo_top + 1)))

# The rule's weights for an overlap with the radial function n, l.
@table(lo_top + 1, lo_top + 1, lo_top + 1)
def lo_rule(l: Nat, n: Nat, p: Nat) -> Real:
    return lo_point_root(p) ** 2 * lo_at_point(l, n, p)

# The multipoles of a smooth function that has the same overlaps as the weight.
@table(2, lo_active(), lo_top + 1, lo_top + 1)
def lo_multipole(leg: Nat, j: Nat, l: Nat, p: Nat) -> Real:
    return sum(lo_moment(leg, j, l, n) * lo_at_point(l, n, p) for n in range(lo_products(l)))

# The proof doesn't know that the rule is exact. So we test that it reproduces those overlaps, and that it bounds norms.
assert all(abs(sum(lo_rule(l, n, p) * lo_multipole(leg, j, l, p) for p in range(lo_top + 1)) - lo_moment(leg, j, l, n)) <= 1e-22
           for leg in range(2) for j in range(lo_active()) for l in range(lo_top + 1) for n in range(lo_products(l)))
assert all(psd(lo_products(l), lambda n, k: 1.001 ** 2 * sum(lo_rule(l, n, p) * lo_at_point(l, k, p) for p in range(lo_top + 1)) - (real(1) if n == k else 0))
           for l in range(lo_top + 1))

# The product of two wide radial functions is a short sum of ordinary ones. The rule finds six times its coefficients.
assert all(abs(sum(lo_rule(l, n, p) * lo_at_point(l, k, p) for p in range(lo_top + 1)) - (real(1) if n == k else 0)) <= 1e-24
           for l in range(lo_top + 1) for n in range(lo_top + 1 - l) for k in range(lo_top + 1 - l))

@table(lo_order() + 1, lo_order() + 1, lo_top + 1)
def lo_wide(l: Nat, n: Nat, p: Nat) -> Real:
    return lo_radial(n, l, lo_point(p) / sqrt(2))

def lo_product(n1: Nat, l1: Nat, n2: Nat, l2: Nat, n: Nat) -> Nat:
    return lo_round(6 * sum(lo_rule(l1 + l2, n, p) * (lo_wide(l1, n1, p) * lo_wide(l2, n2, p)) for p in range(lo_top + 1))) if n <= n1 + n2 else lo_zero()

@table(lo_size(18))
def lo_fixed_product(address: Nat) -> Nat:
    x = lo_slot(18, address)
    return lo_product(lo_r(x), lo_u(x), lo_h(x), lo_v(x), lo_k(x))

# The terms of Winograd's identity that come from these rows alone.
@table(lo_size(18) // 16)
def lo_product_alone(s: Nat) -> Nat:
    return lo_alone(sum(lo_right_pair(lo_fixed_product(lo_at(s, g, 0)), lo_fixed_product(lo_at(s, g, 1))) for g in range(8)))

# This limits how much the coefficients can magnify a rounding error.
assert all(sum(abs(lo_value(lo_fixed_product(lo_row(18, n2, l1, l2, 0, n1) + n))) for n in range(n1 + n2 + 1)) <= 5
           for l2 in range(lo_order() + 1) for l1 in range(l2 + 1) for n2 in range(lo_order() + 1 - l2) for n1 in range(lo_order() + 1 - l1))

# We need the overlaps of those ordinary functions with the multipoles of the weight, and their values at the points.
def lo_overlap(leg: Nat, j: Nat, l: Nat, n: Nat, total: Nat) -> Real:
    return sum(lo_rule(total, n, p) * lo_multipole(leg, j, l, p) for p in range(lo_top + 1)) / (sqrt(2) ** 3 * (2 * lo_boost())) / 6

@table(2, lo_active(), lo_size(16))
def lo_fixed_overlap(leg: Nat, j: Nat, address: Nat) -> Nat:
    x = lo_slot(16, address)
    return lo_round(lo_overlap(leg, j, lo_h(x) % 2 + 2 * lo_k(x), lo_r(x), lo_h(x)))

@table(lo_order() + 1, lo_top + 1, lo_top + 1)
def lo_fixed_radial(half: Nat, p: Nat, n: Nat) -> Nat:
    return lo_round(lo_point_root(p) / 6 * lo_at_point(2 * half, n, p))

# By how much we can magnify an error, when we sum a kernel over its first radial index at the node j.
def lo_gain(j: Nat) -> Real: ...

assert all(sqrt(sum(lo_radial(n, l, lo_node(j)) ** 2 for n in range(lo_order() + 1 - l))) <= lo_gain(j)
           for j in range(lo_nodes() + 1) for l in range(lo_order() + 1))


# ---------- Jellium/Lower/Parquet/Norms.py
# From the nodes to all transfers. The data claim bounds on several norms at each node, which Check.py verifies. Here
# the midpoint rule turns those claims into bounds on integrals and maxima over the transfer. Sampling.lean and
# Growth.lean prove its error.

# The one-body terms of the squares are close to two series of s orbitals: the self-energy (t = 0) and the mean field (t = 1).
def lo_series(t: Nat, n: Nat) -> Real: ...
def lo_field_error() -> Real: ...

# Bounds at node j on the tail of the channel c < 3. The kinds are its norm (0), its part in the norm at any one
# transfer of each other channel (1, 2), its forward scattering (3), and its overlap with the occupations (4). For the
# self-energy (c = 3), they are its distance from the series (0), the cubic square's part in it (1), and the error of
# that part (2).
def lo_claim(c: Nat, kind: Nat, j: Nat) -> Real: ...

# The squares of these are entire functions of the node. Their growth depends on the masses of the kernels. These are norms, in which each
# order counts a quarter as much as the next.
def lo_mass() -> Real: ...
def lo_bound() -> Real: ...
def lo_height() -> Real: ...

# By how much we divide the coefficient in the slot x, before we count it in the mass.
def lo_discount(x: Nat) -> Nat:
    return lo_bit(2 * min(lo_order() - (lo_h(x) + max(lo_u(x), lo_v(x)) + lo_r(x) + lo_k(x)), 8))

assert 0 < lo_mass() and 1 <= lo_bound() and 0 < lo_height() and 0 < lo_spacing() and 0 < lo_nodes()
assert 2 * lo_boost() <= lo_bound()
assert sum(abs(lo_wave(i)) for i in range(lo_waves())) <= lo_bound()
assert sum(abs(lo_series(0, n)) for n in range(lo_top + 1)) <= lo_bound() * lo_mass() ** 2

# A bound on a kernel where its transfer has the complex length x + i y, by Mehler's formula.
def lo_swell(y: Real, x: Real) -> Real:
    return lo_mass() * real(2) ** lo_top * exp(0.63 * y ** 2) * exp(-0.15 * x ** 2)

# The resulting bound on our integrands, apart from a factor exp(-0.29 x^2).
def lo_growth(x: Real, y: Real) -> Real:
    return 1300 * exp(0.01 * y ** 2) * (6 * lo_bound() * lo_swell(y, 0) * (100 + lo_swell(y, x))) ** 2

# The error of the midpoint rule.
lo_quadrature = (lo_growth(0, lo_height()) * lo_aliasing(0.29, lo_height(), lo_spacing())
                 + lo_growth(lo_spacing() * lo_nodes(), 0.1) * lo_omitted(0.29, lo_spacing(), lo_nodes()))

# If all spins are equal, then the tail of charge counts twice, and that of spin not at all.
def lo_factor(c: Nat) -> Real:
    return 2 / lo_species if c == 1 else real(lo_species) - 1 if c == 2 else 1

# A norm over all transfers.
def lo_total(c: Nat, kind: Nat) -> Real:
    return lo_factor(c) * sqrt(lo_spacing() * sum(4 * pi * lo_node(j + 1) ** 2 * lo_claim(c, kind, j + 1) ** 2 for j in range(lo_nodes())) + lo_quadrature)

# The largest norm of a tail at any one transfer of its own channel.
def lo_peak(c: Nat) -> Real:
    return lo_factor(c) * sqrt(2 * sum(lo_claim(c, 0, j + 1) ** 2 for j in range(lo_nodes())) + 4 * lo_quadrature / lo_spacing())

# Two choices for lo_envelope: for the price of the tails, and for the band.
def lo_tau(use: Nat) -> Real: ...
def lo_tau_height(use: Nat) -> Real: ...

assert all(0 < lo_tau(use) and lo_tau(use) < 1 and 0 < lo_tau_height(use) for use in range(2))

@table(2, 2 * lo_top + 1)
def lo_orbital_bound(use: Nat, degree: Nat) -> Real:
    return lo_envelope(lo_tau(use), degree, lo_tau_height(use))


# ---------- Jellium/Lower/Parquet/Price.py
# What the tails cost. Norms.py bounds each tail in its own channel. Here we get the norms of their sum, and from those
# a bound on its mean in any gas. Tails.lean has the general inequalities, and Toll.lean applies them.

# From one channel to the others

# On any sphere, the mean square of an even combination of orbitals is at most sphere * its norm^2 + 2 * its central value^2.
# In that norm, high degrees have a larger burden. We check this on shells, with a guess at the best multiple of the central value.
def lo_sphere() -> Real: ...
def lo_burden_step(degree: Nat) -> Nat: ...
def lo_shells() -> Nat: ...
def lo_shell_edge(i: Nat) -> Real: ...
def lo_shell_share(i: Nat) -> Real: ...

@table(2 * lo_top + 1)
def lo_burden(degree: Nat) -> Nat:
    return sum(lo_burden_step(t) for t in range(degree + 1))

# How far a radial function is from a share of its central value, anywhere on a shell.
def lo_on_shell(n: Nat, l: Nat, left: Real, width: Real, share: Real) -> Real:
    middle = lo_radial(n, l, left + width / 2)
    return (lo_spread(lo_radial(n, l, left), middle, lo_radial(n, l, left + width), width, lo_tau_height(0), lo_orbital_bound(0, 2 * n + l))
            + abs(middle - share * lo_radial(n, l, 0)))

# By the inequality of Cauchy and Schwarz, the bound holds on a shell if this is at most 1.
def lo_shell(l: Nat, left: Real, width: Real, share: Real) -> Real:
    return sum(lo_on_shell(n, l, left, width, share) ** 2 / (lo_sphere() * lo_burden(2 * n + l)) for n in range(lo_products(l))) + share ** 2 / 2

assert 0 < lo_sphere() and 0 < lo_burden(0) and lo_shell_edge(0) == 0 and 0 < lo_shell_edge(lo_shells())
assert all(lo_shell(2 * l, lo_shell_edge(i), lo_shell_edge(i + 1) - lo_shell_edge(i), lo_shell_share(i) if l == 0 else 0) <= 1
           for i in range(lo_shells()) for l in range(lo_top + 1))

# Further out, it is enough that the combination can't oscillate faster than the nodes.
assert (1 / (2 * pi) + 200 * (lo_top + 1) * (real(2) ** (2 * lo_top)) ** 2 * exp(0.85 * lo_height() ** 2) * lo_aliasing(0.29, lo_height(), lo_spacing())
        <= lo_spacing() * lo_shell_edge(lo_shells()) ** 2 * lo_sphere())

# The forward scattering

# The forward scattering of the tails acts on the occupations. Our guess at their shape is a series of s orbitals.
def lo_sea(n: Nat) -> Real: ...

lo_half = lo_order() // 2

# The coefficients of that series, as a polynomial in the squared length.
@table(lo_half + 1)
def lo_sea_power(k: Nat) -> Real:
    return sum(lo_sea(n) * lo_laguerre(n, k) for n in range(lo_half + 1))

# The projection on the guess, at node j of one transfer and point p of the other. We expand in the cosine between them,
# and then in multipoles l.
@table(lo_nodes() + 1, lo_top + 1, lo_half + 1)
def lo_twin_power(j: Nat, p: Nat, i: Nat) -> Real:
    return sum(lo_sea_power(k) * lo_binomial(lo_node(j) * lo_point(p), (lo_node(j) ** 2 + lo_point(p) ** 2) / 2, k, i) for k in range(lo_half + 1))

@table(lo_order() + 1, lo_order() + 1)
def lo_cosine_share(d: Nat, l: Nat) -> Real:
    return sum(factorial(d) / (real(2) ** n * factorial(n) * lo_odd(l + n)) * sqrt(2 * real(l) + 1) if d - 2 * n == l else 0 for n in range(d // 2 + 1))

@table(lo_nodes() + 1, lo_top + 1, lo_top + 1)
def lo_twins(j: Nat, l: Nat, p: Nat) -> Real:
    return (lo_gauss(lo_node(j) ** 2) * lo_gauss(lo_point(p) ** 2)
            * sum((-1) ** i * lo_twin_power(j, p, i) * sum(lo_twin_power(j, p, k) * lo_cosine_share(i + k, l) for k in range(lo_half + 1))
                  for i in range(lo_half + 1)) if l <= 2 * lo_half else 0)

# Before we take norms, we add these multiples of the projection to the diagonal of each tail, and to the charge tail at zero transfer (3).
def lo_tilt(c: Nat) -> Real: ...

# The multiple that results for the sum of the tails, and the norm of its forward scattering with that tilt.
lo_tilts = lo_tilt(3) - lo_factor(1) * lo_tilt(1) / 2 + (2 * real(lo_species) - 1) * (lo_factor(0) * lo_tilt(0) / 3 - lo_factor(2) * lo_tilt(2) / 2)
lo_zero_norm = sqrt(lo_claim(1, 0, 0) ** 2 + 2 * lo_tilt(3) * lo_claim(1, 4, 0) + lo_tilt(3) ** 2 * sum(lo_sea(n) ** 2 for n in range(lo_half + 1)) ** 2)
lo_forward_norm = (lo_zero_norm + lo_total(1, 3) / 2 + (2 * real(lo_species) - 1) * (lo_total(0, 3) / 3 + lo_total(2, 3) / 2)
                   + (2 - real(lo_species)) / 3 * lo_total(0, 2)) / sqrt(2) ** 3

assert 0 < lo_tilts and 0 <= lo_tilt(3) and all(abs(lo_tilt(c)) * sum(abs(lo_sea(n)) for n in range(lo_half + 1)) ** 2 <= lo_mass() for c in range(3))

# The cumulant

# The norm of the sum of the tails: at any one transfer of the channels of pairs, charge and spin, and in all.
def lo_slice_norm() -> Real: ...

assert (2 * lo_peak(0) + lo_total(1, 2) + 3 * lo_total(2, 2) <= lo_slice_norm()
        and lo_peak(1) + lo_total(0, 1) + (lo_total(1, 1) + 3 * lo_total(2, 1)) / 2 <= lo_slice_norm()
        and lo_peak(2) + (lo_total(0, 1) + 2 * lo_total(0, 2)) / 3 + (lo_total(1, 1) + lo_total(2, 1)) / 2 <= lo_slice_norm())

lo_total_norm = lo_total(0, 0) + sqrt(lo_total(1, 0) ** 2 + 3 * lo_total(2, 0) ** 2)

# The price is the gap of the first trade in Chain/Main.lean, which also gives the constants below. At any price, the
# tails cost at most the toll, plus the integral of (forward_norm - sea) * n + blur * n (1 - n).
def lo_price() -> Real: ...
def lo_blur() -> Real: ...

lo_slope = (lo_price() ** 2 + 1.45 * lo_slice_norm() ** 2 / 8) / (2 * lo_price())
lo_toll = 14.1 * lo_total_norm ** 2 / 8 / (2 * lo_price()) + 1 / (4 * lo_tilts)

assert 0 < lo_slice_norm() and 0 < lo_price() and max(lo_slope - lo_forward_norm, 0) <= lo_blur()


# ---------- Jellium/Lower/Cusp/Check.py
# The cusp, which is the part of the repulsion that is too short-ranged for the basis. Cusp/Main.lean puts these
# assertions together.
#
# We call the pair functions of the pair square its rows. For s and p waves (l < 2), some rows get a fast part F, which
# lives at large relative momenta. The square then has a term |F><z|, which scatters a slow pair z into a fast one.
# Dyson's lemma removes that term again, at the expense of some kinetic energy of the fast electrons, the reserve. So we
# check three things:
#
# 1. The rows are short enough to leave room for the second-order energy of the scattering.
# 2. A given ramp bounds the distribution of the fast electrons that it creates.
# 3. A given price bounds a norm of z, which grows with its extent in space.

# F is a sum of orbitals without nodes. Term j is dilated by spread(j), and has the coefficient shape(l, j).
def lo_cusp_terms() -> Nat: ...
def lo_cusp_spread(j: Nat) -> Real: ...
def lo_cusp_shape(l: Nat, j: Nat) -> Real: ...

# Only the last rows contain F. So its partner z has this low order, and sees only slow pairs.
def lo_cusp_order() -> Nat: ...
def lo_cusp_given(l: Nat, i: Nat) -> Real: ...

# The multiple of F in row i.
def lo_cusp_mixing(l: Nat, i: Nat) -> Real:
    return lo_cusp_given(l, i) if l < 2 and lo_order() <= i + lo_cusp_order() else 0

# Dyson's lemma is a second cubic square. It takes ramp 0 from the kinetic energy, and its terms with a third fast
# electron take ramp 1 times the price. A ramp is a convex, piecewise linear function of the momentum, up to its cap.
def lo_knots() -> Nat: ...
def lo_knot(j: Nat) -> Real: ...
def lo_ramp_slope(t: Nat, j: Nat) -> Real: ...
def lo_ramp_cap(t: Nat) -> Real: ...
def lo_cusp_price() -> Real: ...

def lo_ramp(t: Nat, k: Real) -> Real:
    return min(sum(lo_ramp_slope(t, j) * max(k - lo_knot(j), 0) for j in range(lo_knots())), lo_ramp_cap(t))

# All the kinetic energy that we set aside at the momentum k, and a bound on it for all k.
def lo_reserve(k: Real) -> Real:
    return lo_ramp(0, k) + lo_cusp_price() * lo_ramp(1, k)

lo_reserve_top = lo_ramp_cap(0) + lo_cusp_price() * lo_ramp_cap(1)

# Grid 3 divides k^2 into cells. Our bounds on them have a factor exp(-decay k^2), which makes the last one integrable.
def lo_cusp_decay() -> Real: ...

# The exponent of term j of F, once that factor is taken out.
def lo_cusp_exponent(j: Nat) -> Real:
    return 1 / (2 * lo_cusp_spread(j) ** 2) - lo_cusp_decay()

# To bound the errors, we move a Gaussian exp(-rate K^2) in the total momentum from z to F. That multiplies K by `stretch` in the orbitals of z.
# The norm of what remains has a weight, which grows beyond a radius in space.
def lo_cusp_stretch() -> Real: ...
def lo_cusp_radius() -> Real: ...

lo_cusp_rate = (1 - lo_cusp_stretch() ** 2) / 4

assert 0 < lo_grid_order(3) and lo_grid(3, 0) == 0 and 0 < lo_grid(3, lo_grid_last(3)) and lo_grid(3, lo_grid_last(3) + 1) == lo_grid(3, lo_grid_last(3))
assert 0 < lo_ramp(0, 0) and all(0 <= lo_ramp_slope(t, j) for t in range(2) for j in range(lo_knots()))
assert 0 < lo_cusp_decay() and all(lo_grid(3, c) <= lo_grid(3, c + 1) for c in range(lo_grid_last(3)))
assert 0 < lo_cusp_order() and lo_cusp_order() <= lo_order()
assert 0 < lo_cusp_rate and 0 < lo_cusp_stretch() and 0 < lo_cusp_radius()
assert all(0 < lo_cusp_spread(j) and 0 <= lo_cusp_exponent(j)
           and all(0 < lo_cusp_spread(j) ** 2 + lo_split_gamma(i) for i in range(lo_split_terms())) for j in range(lo_cusp_terms()))

# 1. The second-order energy, and the room for it.

def lo_cusp_edge(c: Nat) -> Real:
    return sqrt(lo_grid(3, c))

# The volume of a cell. For the last one, we take the integral of exp(-decay k^2) instead.
def lo_cusp_volume(c: Nat) -> Real:
    return 4 * pi / 3 * (lo_cusp_edge(c + 1) ** 3 - lo_cusp_edge(c) ** 3) if c < lo_grid_last(3) else sqrt(pi / lo_cusp_decay()) ** 3

# F is a solid harmonic times a sum of Gaussians, which have these coefficients.
def lo_cusp_term(l: Nat, j: Nat) -> Real:
    return lo_cusp_shape(l, j) * (sqrt(2) / lo_cusp_spread(j)) ** l * (lo_gauss(0) / lo_norm(0, l))

# If the relative momentum k is in cell c, then the square of the radial part of F is at most this times exp(-decay k^2).
@table(2, lo_grid_cells(3))
def lo_cusp_height(l: Nat, c: Nat) -> Real:
    return (sum(abs(sum(lo_model(3, c, lo_cusp_exponent(j), lo_cusp_term(l, j), 0, k) for j in range(lo_cusp_terms())))
                for k in range(lo_model_length(3) + 1)) ** 2
            * (lo_cusp_edge(c + 1) ** 2 if c < lo_grid_last(3) else 1 / lo_cusp_decay()) ** l)

# A bound on the integral of F^2 divided by ramp 0, with half its cap. Dyson's lemma leaves this multiple of |z><z|.
@table(2)
def lo_cusp_cost(l: Nat) -> Real:
    return sum(lo_cusp_height(l, c) / min(lo_ramp(0, lo_cusp_edge(c)), lo_ramp_cap(0) / 2) * lo_cusp_volume(c) for c in range(lo_grid_cells(3)))

# The rows of the pair square are combinations of these functions: first the orbitals, and then the terms of F.
def lo_pair_count(l: Nat) -> Nat:
    return lo_order() + 1 + (lo_cusp_terms() if l < 2 else 0)

def lo_pair_nodes(b: Nat) -> Nat:
    return b if b <= lo_order() else 0

def lo_pair_spread(b: Nat) -> Real:
    return 1 if b <= lo_order() else lo_cusp_spread(b - (lo_order() + 1))

# The coefficient of function b in row i.
def lo_pair_row(l: Nat, i: Nat, b: Nat) -> Real:
    return (lo_chi(l, i, b) if b <= i else 0) if b <= lo_order() else lo_cusp_mixing(l, i) * lo_cusp_shape(l, b - (lo_order() + 1))

# In space, a dilated orbital without nodes is the plain one times a Gaussian. That only shifts the exponents of the bound on 1 / u.
def lo_pair_moment(a: Nat, b: Nat, p: Nat, q: Nat) -> Real:
    def gamma(j: Nat) -> Real:
        return lo_split_gamma(j) + ((lo_pair_spread(a) ** 2 + lo_pair_spread(b) ** 2) / 2 - 1)
    return lo_split_moment(p, q) if max(a, b) <= lo_order() else sum(
        lo_momentum() * lo_unit() * lo_split_m(j) * (gamma(j) ** q / (1 + gamma(j)) ** p / sqrt(2 * (1 + gamma(j))) ** 3) for j in range(lo_split_terms()))

def lo_pair_overlap(l: Nat, a: Nat, b: Nat) -> Real:
    n = lo_pair_nodes(a)
    m = lo_pair_nodes(b)
    return sum(lo_split_dilation(l, n, k) * lo_split_dilation(l, m, k) * lo_pair_moment(a, b, l + n + m, n - k + (m - k)) for k in range(n + 1))

# The matrix of the bound on 1 / u between the functions a and b, and its product with the rows. Here u is the repulsion
# that pays for the pair square.
@table(lo_order() + 1, lo_pair_count(0), lo_pair_count(0))
def lo_pair_gram(l: Nat, a: Nat, b: Nat) -> Real:
    return (lo_pair_spread(a) * lo_pair_spread(b)) ** (l + 3) * lo_pair_overlap(l, a, b) if max(a, b) < lo_pair_count(l) else 0

@table(lo_order() + 1, lo_pair_count(0), lo_order() + 1)
def lo_pair_half(l: Nat, a: Nat, i: Nat) -> Real:
    return sum(lo_pair_row(l, i, b) * lo_pair_gram(l, a, b) for b in range(lo_pair_count(l)))

# The matrix of the bound on 1 / u between the rows, plus the cost, is at most 1.
def lo_pair_room(l: Nat, i: Nat, j: Nat) -> Real:
    return (real(1) if i == j else 0) - (lo_cusp_cost(l) if l < 2 else 0) * (lo_cusp_mixing(l, i) * lo_cusp_mixing(l, j))

assert all(psd(lo_order() + 1, lambda i, j: lo_pair_room(l, i, j) - sum(lo_pair_row(l, i, a) * lo_pair_half(l, a, j) for a in range(lo_pair_count(l))))
           for l in range(lo_order() + 1))

# 2. The distribution of the fast electrons.

# In each term of the second cubic square, one fast electron pays with its reserve. We need the distribution of the
# other. Let that one be in cell c, and the relative momentum in cell e. Then the latter is larger by at least this
# much, unless that is 0.
def lo_cusp_distance(c: Nat, e: Nat) -> Real:
    return max(lo_cusp_edge(e) - lo_cusp_edge(c + 1), 0) if c < lo_grid_last(3) else 0

# The square of the payer's share of the scattering, divided by its reserve. That reserve is `other`, while the electron
# in cell c has `own`. The two shares add up to 2.
def lo_cusp_share(own: Real, other: Real) -> Real:
    return 4 * other / (other + own) ** 2

# A bound on the mean of exp(-2 rate K^2), over the angle between that electron and the relative momentum.
def lo_cusp_mean(c: Nat, e: Nat) -> Real:
    return (exp(-(8 * lo_cusp_rate) * max(lo_cusp_distance(c, e), lo_cusp_distance(e, c)) ** 2)
            / max(1, 4 * (8 * lo_cusp_rate) * lo_cusp_edge(c) * lo_cusp_edge(e)))

# A bound on the other factors: the share, and the square of F for all its helicities.
def lo_cusp_density(c: Nat, e: Nat) -> Real:
    return (lo_cusp_share(lo_ramp(0, lo_cusp_edge(c)), lo_ramp(0, lo_cusp_edge(c) + 2 * lo_cusp_distance(c, e)))
            * sum((2 * real(l) + 1) * lo_cusp_height(l, e) for l in range(2)))

# Ramp 1 lies above the distribution. The 8 is the Jacobian of the relative momentum.
assert all(8 * sum(lo_cusp_density(c, e) * lo_cusp_mean(c, e) * lo_cusp_volume(e) for e in range(lo_grid_cells(3))) <= lo_ramp(1, lo_cusp_edge(c))
           for c in range(lo_grid_cells(3)))

# 3. The norm of z.

# The coefficients of z, which has the parity of F. The weight of its norm raises the order by one.
lo_slow_side = lo_cusp_order() + 2

@table(2, lo_slow_side, lo_slow_side, lo_slow_side, lo_slow_side)
def lo_slow(l: Nat, n0: Nat, l0: Nat, n2: Nat, l2: Nat) -> Real:
    return sum(lo_cusp_mixing(l, i) * lo_value(lo_given(1, n0, l0, i, l, n2, l2)) for i in range(lo_order() + 1))

assert all(l2 % 2 == l % 2 or lo_slow(l, n0, l0, n2, l2) == 0
           for l in range(2) for n0 in range(lo_slow_side) for l0 in range(lo_slow_side) for n2 in range(lo_slow_side) for l2 in range(lo_slow_side))

# Times exp(rate K^2), radial function n of the total momentum K has these coefficients in the radial functions k of s
# K, where s is the stretch.
def lo_stretching(s: Real, l: Nat, k: Nat, n: Nat) -> Real:
    return (-1) ** (n + k) / s ** l * (lo_split_dilation(l, n, k) * (s ** 2 - 1) ** (n - k) / (s ** 2) ** n)

# The coefficients of the Fourier transform of z, once z has lost that Gaussian.
@table(2, lo_slow_side, lo_slow_side, lo_slow_side, lo_slow_side)
def lo_slow_spatial(l: Nat, n0: Nat, l0: Nat, n2: Nat, l2: Nat) -> Real:
    return ((-1) ** (n0 + n2 + (l0 + l + l2) // 2)
            * sum(lo_stretching(lo_cusp_stretch(), l0, n0, n) * lo_slow(l, n, l0, n2, l2) for n in range(lo_cusp_order() + 1)))

# The matrix of x^2 between the orbitals.
def lo_squaring(l: Nat, k: Nat, n: Nat) -> Real:
    def step(j: Nat) -> Real:
        return sqrt(2 * real(j) * (2 * real(j) + 2 * real(l) + 1))
    return 4 * real(n) + 2 * real(l) + 3 if k == n else step(k) if k == n + 1 else step(n) if k + 1 == n else 0

# The weight is 1 + (r^2 + r'^2) / radius^2, if the two electrons are at r and r'.
def lo_slow_weighted(l: Nat, n0: Nat, l0: Nat, n2: Nat, l2: Nat) -> Real:
    centre = sum(lo_squaring(l0, n0, n) * lo_slow_spatial(l, n, l0, n2, l2) for n in range(lo_cusp_order() + 1))
    apart = sum(lo_squaring(l2, n2, n) * lo_slow_spatial(l, n0, l0, n, l2) for n in range(lo_cusp_order() + 1))
    return lo_slow_spatial(l, n0, l0, n2, l2) + 1 / (4 * lo_cusp_radius() ** 2) * (2 * lo_cusp_stretch() ** 2 * centre + apart)

# The norm, by Parseval's identity. See `isLocal_middle`.
def lo_slow_norm(l: Nat) -> Real:
    return (lo_cusp_radius() / (lo_cusp_stretch() * sqrt(2))) ** 3 / (16 * pi) * sum(
        lo_slow_spatial(l, n0, l0, n2, l2) ** 2 + lo_slow_weighted(l, n0, l0, n2, l2) ** 2
        for l2 in range(lo_slow_side) for n2 in range(lo_slow_side) for l0 in range(lo_slow_side) for n0 in range(lo_slow_side))

# The terms with a third fast electron cost this multiple of ramp 1.
assert (5 * lo_slow_norm(0) + 21 * lo_slow_norm(1)) / 2 <= lo_cusp_price()


# ---------- Jellium/Lower/Parquet/Band.py
# The band, and the final inequality. Once the squares are subtracted and the tails are paid for, the energy is at least
# a constant, plus the integral of the occupations times a level. On each cell of momenta we choose the shift, which is
# the constant term of the cubic square, so that the level lies above the chemical potential. See Cells.lean and
# Field.lean.

# The chemical potential. In each zone we also have a guess at the occupation, and a floor for the shift.
def lo_chemical() -> Real: ...
def lo_occupation(zone: Nat) -> Real: ...
def lo_floor(zone: Nat) -> Real: ...

# The constant term of the square of one-body operators, as a series of s orbitals.
def lo_mean(n: Nat) -> Real: ...

# Some terms of a series, from the value of the first polynomial and its ratio to the next, as in lo_ratios.
def lo_series_from(count: Nat, t: Nat, s: Real, n: Nat, value: Real, ratio: Real) -> Real:
    return (sum(lo_series(t, n + i) * (lo_heat(0, -1, n + i, s) / lo_norm(n + i, 0)) for i in range(count)) if count == 0 or ratio == 0 else
            lo_series_from(count - 1, t, s, n + 1, ratio * value, s - (4 * n + 7) - (2 * n + 2) * (2 * n + 3) / ratio)
            + lo_series(t, n) * (value / lo_norm(n, 0)))

# The series t, at the squared length s.
def lo_series_at(t: Nat, s: Real) -> Real:
    return lo_series_from(lo_top + 1, t, s, 0, 1, s - 3) * lo_gauss(s)

# The second series includes the one-body term that the price of the tails gives back.
def lo_field(n: Nat) -> Real:
    return lo_series(1, n) - (lo_sea(n) if n <= lo_half else 0)

# The sum of the two series at the momentum k, and a bound on it in a strip.
def lo_potential(k: Real) -> Real:
    return sum(lo_series_at(t, 8 / (t + 3) * k ** 2) for t in range(2))

lo_potential_bound = sum(abs(lo_series(t, n)) * lo_orbital_bound(1, 2 * n) for t in range(2) for n in range(lo_top + 1))

# The gap of the cubic square in the cell c.
def lo_gap(c: Nat) -> Real:
    return lo_strength() ** 2 / (sqrt(2) ** 3 * lo_weight(c))

def lo_guess(c: Nat) -> Real:
    return lo_occupation(c // lo_parts()) if c < lo_cells else 0

# A lower bound for the potential on a cell. Its strip is thinner than that of the orbitals, by sqrt(8 / 3) < 1.7.
def lo_least_potential(left: Real, width: Real) -> Real:
    middle = lo_potential(left + width / 2)
    return middle - lo_spread(lo_potential(left), middle, lo_potential(left + width), width, lo_tau_height(1) / 1.7, lo_potential_bound)

# The least level in the cell c, measured from the chemical potential, before we subtract gap * (1 - 2 * shift).
def lo_level(c: Nat, potential: Real) -> Real:
    reserve = lo_reserve(lo_edge(c + 1)) if c < lo_cells else lo_reserve_top
    return lo_kinetic * lo_edge(c) ** 2 - reserve + potential - lo_chemical() - lo_blur() * (1 - 2 * lo_guess(c))

# About the larger of two numbers, as a ball of radius zero. The sums in lo_source cancel, and would multiply a radius by 3 ** n.
def lo_larger(floor: Real, x: Real) -> Real:
    return max(floor + lo_round_down((x - floor) * 2 ** 40 + pi / 2, 0, lo_zero()) / 2 ** 40, x)

# The shift is chosen so that no occupation lowers the energy.
@table(lo_cells + 1)
def lo_shift(c: Nat) -> Real:
    return (lo_larger(lo_floor(c // lo_parts()), (1 - lo_level(c, lo_least_potential(lo_edge(c), lo_edge(c + 1) - lo_edge(c))) / lo_gap(c)) / 2)
            if c < lo_cells else 0)

# What the shift and the tangent to n (1 - n) cost, for each unit of the cell's volume.
def lo_cost(c: Nat) -> Real:
    return lo_gap(c) * lo_shift(c) ** 2 + lo_blur() * lo_guess(c) ** 2

# The volume of the Fermi ball.
lo_ball = lo_filled / lo_species

assert lo_strength() != 0
# Beyond the cells we need no shift.
assert lo_gap(lo_cells) <= lo_level(lo_cells, -lo_potential_bound)
# Our bound exceeds the target. The last term pays for the errors of the two series.
assert (0 < lo_ball * (lo_chemical() - lo_target - lo_forward_norm) - lo_toll - sum(lo_mean(n) ** 2 for n in range(lo_order() + 1))
        - sum((lo_cost(c) - lo_cost(c + 1)) * (4 * pi / 3 * lo_edge(c + 1) ** 3) for c in range(lo_cells))
        - sqrt(lo_ball) * (lo_total(3, 0) + lo_field_error()))

# The sources of the one-body terms

# The boundary terms of an integration by parts, which lowers the power of the momentum.
@table(lo_order() + 2)
def lo_boundary(k: Nat) -> Real:
    return sum((lo_shift(c) - lo_shift(c + 1)) * (lo_edge(c + 1) * boys(0, lo_edge(c + 1) ** 2 / 2) if k == 0 else
                                                  lo_edge(c + 1) ** (2 * k - 1) * exp(-lo_edge(c + 1) ** 2 / 2)) for c in range(lo_cells))

# The integral of the shift times r^(2 k) exp(-r^2 / 2), over the radius r.
def lo_shift_power(k: Nat) -> Real:
    return lo_boundary(0) if k == 0 else (2 * k - 1) * lo_shift_power(k - 1) - lo_boundary(k)

# The overlaps of the two constant terms with the s orbitals.
@table(2, lo_order() + 1)
def lo_source(t: Nat, n: Nat) -> Real:
    return (lo_strength() * sum(lo_laguerre(n, k) * (4 * pi * lo_gauss(0) * real(2) ** k) * lo_shift_power(k + 1) for k in range(n + 1))
            if t == 0 else lo_mean(n))

# The overlap of an orbital with a Gaussian around a point on the axis.
def lo_blurred(decay: Real, n: Nat, l: Nat, y: Real) -> Real:
    v = 2 / (4 * decay + 1)
    r = 2 * decay * v * y
    return sqrt(2 * pi * v) ** 3 * lo_gauss(2 * decay * v * y ** 2) * lo_heat(l, v - 1, n, r ** 2) / lo_norm(n, l) * (r ** l * sqrt(2 * l + 1))

# The overlap of an orbital with the amplitude of the density in the plasmon square, as seen from the momentum of the
# node j.
def lo_plasmon(j: Nat, n: Nat, l: Nat) -> Real:
    return sum(lo_wave(i) * lo_blurred(2 / 3 * lo_wave_decay(i), n, l, lo_node(j) / sqrt(2)) for i in range(lo_waves()))


# ---------- Jellium/Lower/Parquet/Check.py
# The long calculation, which verifies the claims of Norms.py. The channels c = 0, 1, 2 are those of pairs, charge and
# spin, and c = 3, 4 are two parts of the self-energy. For each, lo_verdict rotates the kernels into place. At every
# node it then forms their matrices X, Y and L, and the matrix G of the weight. A tail is X^T G X + Y^T Y + L + L^T, and
# the self-energy needs only traces.
#
# All large tables are in fixed point, with the shapes of Layout.py. The language can't pass a table to a function, so
# the stages of a rotation and the long products are written out several times. Verdict.lean matches the tables with
# their definitions in Node.lean, Factors.lean, Diagonals.lean and Claims.lean.

# Each channel c has three kernels t: the factor of the cubic square, that of a quadratic square, and the linear term.
# At node j, we keep only those entries whose degrees add up to less than a limit. So do the diagonals of the tail (t = 3).
# The degree of the row must also be below a cap, which depends on that of the column.
def lo_limit(c: Nat, t: Nat, j: Nat) -> Nat: ...
def lo_cap(c: Nat, t: Nat, degree: Nat) -> Nat: ...

# The cubic square needs the weight, so we keep none of its entries beyond the active nodes.
def lo_reach(c: Nat, t: Nat, j: Nat) -> Nat:
    return min(lo_limit(c, t, j), lo_top + 1) if j < lo_active() or 0 < t else 0

# In a column of some degree, we keep the rows whose degree is below this.
def lo_stair(c: Nat, t: Nat, j: Nat, degree: Nat) -> Nat:
    return min(lo_reach(c, t, j) - degree, lo_cap(c, t, degree))

# A line is an entry of a kernel at a node, and is a sum over the radial functions of one angular momentum. We tabulate
# that angular momentum, the number of terms, and the address of the first.
@table(lo_size(12))
def lo_line_l(i: Nat) -> Nat:
    x = lo_slot(12, i)
    return lo_partner(lo_u(x), lo_v(x), lo_k(x))

@table(lo_size(12))
def lo_line_count(i: Nat) -> Nat:
    x = lo_slot(12, i)
    return lo_room(lo_h(x), lo_u(x), lo_v(x)) - lo_k(x)

@table(lo_size(12))
def lo_line_start(i: Nat) -> Nat:
    x = lo_slot(12, i)
    return lo_row(11, lo_h(x), lo_u(x), lo_v(x), lo_r(x), lo_k(x))

# The factors are small, and the tails tiny, so we magnify them.
def lo_scale(c: Nat, t: Nat, j: Nat) -> Nat: ...
def lo_zoom(c: Nat, j: Nat) -> Nat: ...

# By how many last places we let a long product err, to save time: in each square (t < 2), and between the weight and a factor (t = 2).
def lo_tolerance(c: Nat, t: Nat, j: Nat) -> Nat: ...

# The whole error of a long product, in last places.
def lo_long_units(c: Nat, t: Nat, j: Nat) -> Nat:
    return lo_tolerance(c, t, j) + 2 * lo_padded(lo_longest)

# Of a symmetric matrix we take one triangle.
def lo_triangle(a: Nat, b: Nat) -> Nat:
    return 2 if a < b else 1 if a == b else 0

def lo_multiplicity(n1: Nat, l1: Nat, n2: Nat, l2: Nat) -> Nat:
    return lo_triangle(64 * l1 + n1, 64 * l2 + n2)

# How often an entry of a tail counts, and the sum of its degrees.
@table(lo_size(17))
def lo_tail_copies(i: Nat) -> Nat:
    x = lo_slot(17, i)
    return lo_degeneracy(lo_h(x)) * lo_multiplicity(lo_r(x), lo_u(x), lo_k(x), lo_v(x))

@table(lo_size(17))
def lo_tail_degrees(i: Nat) -> Nat:
    x = lo_slot(17, i)
    return 2 * lo_r(x) + lo_u(x) + (2 * lo_k(x) + lo_v(x))

# Where the row k begins, in the weight's matrix of helicity m.
@table(lo_order() + 1, lo_longest)
def lo_gram_row(m: Nat, k: Nat) -> Nat:
    return lo_row(14, m, lo_n(m, k), lo_l(m, k), 0, 0)

# The odd part of the tail of pairs occurs with three spins. Its entries have these weights in the norms for its own channel and for the others.
def lo_spins(c: Nat) -> Nat:
    return 3 if c == 0 else 1

@table(3, 2, 2, 2 * lo_top + 1)
def lo_emphasis(c: Nat, crossed: Nat, parity: Nat, degree: Nat) -> Nat:
    return lo_spins(c) ** parity if crossed == 0 else (lo_spins(c) ** parity) ** 2 * lo_burden(degree)

# (-1)^power times x.
def lo_signed(power: Nat, x: Nat) -> Nat:
    return x if power % 2 == 0 else lo_minus(x)

# Each factor t has a column for every helicity and subshell.
lo_columns = sum(lo_below(m, lo_top + 1) for m in range(lo_order() + 1))

def lo_column(t: Nat, m: Nat, n: Nat, l: Nat) -> Nat:
    return lo_row(13, m, n, l, 0, 0) + t

# The largest weight in each square.
def lo_heaviest(t: Nat) -> Nat:
    return 2 * lo_boost() if t == 0 else 1

# The errors of a square are at most a slight matrix plus its transpose, and some units in the last place. We bound the norm and the trace of
# the former by one number.
def lo_trace_error(slight: Real, units: Nat) -> Real:
    return 2 * slight + lo_columns * (units * lo_ulp)

# One part comes from the weighted factor. It depends on the sums of the absolute values in the columns, through their
# total and their norm. An entry of the weight's triangle errs by at most 4000 last places.
def lo_weighing_error(units: Real, total: Real, norm: Real) -> Real:
    return lo_boost() * lo_ulp * (4000 * (norm * norm) + units * max(total, sqrt(lo_longest) * norm))

# The other comes from the error of the factor itself, whose square has at most this trace.
def lo_square_error(t: Nat, trace: Real, error: Real) -> Real:
    return (sqrt(trace) + sqrt(lo_heaviest(t)) * error) * (sqrt(lo_heaviest(t)) * error)

# The norm of an operator's diagonal is at most this times the Hilbert-Schmidt norm of the operator.
lo_centre = sqrt(sum(lo_radial(n, 0, 0) ** 2 for n in range(lo_top + 1)))

# To save memory, we take the self-energy in two parts: that of the cubic square (c = 3), and the rest (c = 4).
def lo_claimed_energy(c: Nat, j: Nat) -> Real:
    return lo_claim(3, 1, j) if c == 3 else lo_series_at(0, 2 * lo_node(j) ** 2) - lo_claim(3, 1, j)

def lo_claimed_error(c: Nat, j: Nat) -> Real:
    return lo_claim(3, 2, j) if c == 3 else lo_claim(3, 0, j) - lo_claim(3, 2, j)

# At most so many nodes run at once, however many CPUs there are. At order 44, each takes half a gigabyte.
lo_lanes = 32

# This is 1 if the claims are true, for the tail of a channel or a part of the self-energy. Its tables take gigabytes, which are freed on return.
def lo_verdict(c: Nat) -> Nat:
    leg = c // 3

    # A rotation leads from the three transfers of the cubic square to the momenta of the channel.
    cubic = 1 - c // 4
    @table(cubic * lo_size(0))
    def a0(i: Nat) -> Nat:
        x = lo_slot(0, i)
        return lo_unmixed(c % 3, lo_j(x), lo_partner(lo_u(x), lo_v(x), lo_k(x)), lo_r(x), lo_u(x), lo_h(x) - lo_r(x), lo_v(x))
    @table(cubic * lo_size(1))
    def a1(i: Nat) -> Nat:
        job = lo_job(0, 0, i)
        return lo_sum(lo_count(job), sum(lo_times(lo_left(job, k), a0(lo_right(job, k))) for k in range(lo_count(job))))
    @table(cubic * lo_size(2))
    def a2(i: Nat) -> Nat:
        job = lo_job(0, 1, i)
        return lo_sum(lo_count(job), sum(lo_times(lo_left(job, k), a1(lo_right(job, k))) for k in range(lo_count(job))))
    @table(cubic * lo_size(3))
    def a3(i: Nat) -> Nat:
        job = lo_job(0, 2, i)
        return lo_sum(lo_count(job), sum(lo_times(lo_left(job, k), a2(lo_right(job, k))) for k in range(lo_count(job))))
    @table(cubic * lo_size(4))
    def a4(i: Nat) -> Nat:
        job = lo_job(0, 3, i)
        … (19 more lines like those above)
        return lo_sum(lo_count(job), sum(lo_times(lo_left(job, k), a8(lo_right(job, k))) for k in range(lo_count(job))))
    def mixed(n0: Nat, l0: Nat, n1: Nat, l1: Nat, n2: Nat, l2: Nat) -> Nat:
        return a9(lo_place(n0, l0, n1, l1, n2, l2)) if n0 + n1 + n2 < lo_nodal(l0, l1, l2) else lo_zero()

    # Another does so for the even part of the linear term. For the self-energy, it singles out the momentum of one electron instead.
    def needed(s: Nat) -> Nat:
        return lo_even_size(s) if leg == 0 else lo_size(s)
    def unturned(n0: Nat, l0: Nat, n1: Nat, l1: Nat, n2: Nat, l2: Nat) -> Nat:
        return (mixed(n2, l2, n1, l1, n0, l0) if c == 3 else
                lo_given(2, n2, l2, n0, l0, n1, l1) if c == 4 else lo_unmixed(c + 3, n0, l0, n1, l1, n2, l2))
    @table(needed(0))
    def b0(i: Nat) -> Nat:
        x = lo_slot(0, i)
        return unturned(lo_j(x), lo_partner(lo_u(x), lo_v(x), lo_k(x)), lo_r(x), lo_u(x), lo_h(x) - lo_r(x), lo_v(x))
    @table(needed(1))
    def b1(i: Nat) -> Nat:
        job = lo_job(leg, 0, i)
        return lo_sum(lo_count(job), sum(lo_times(lo_left(job, k), b0(lo_right(job, k))) for k in range(lo_count(job))))
    @table(needed(2))
    def b2(i: Nat) -> Nat:
        job = lo_job(leg, 1, i)
        return lo_sum(lo_count(job), sum(lo_times(lo_left(job, k), b1(lo_right(job, k))) for k in range(lo_count(job))))
    @table(needed(3))
    def b3(i: Nat) -> Nat:
        job = lo_job(leg, 2, i)
        return lo_sum(lo_count(job), sum(lo_times(lo_left(job, k), b2(lo_right(job, k))) for k in range(lo_count(job))))
    @table(needed(4))
    def b4(i: Nat) -> Nat:
        job = lo_job(leg, 3, i)
        … (19 more lines like those above)
        return lo_sum(lo_count(job), sum(lo_times(lo_left(job, k), b8(lo_right(job, k))) for k in range(lo_count(job))))
    def turned(n0: Nat, l0: Nat, n1: Nat, l1: Nat, n2: Nat, l2: Nat) -> Nat:
        return b9(lo_place(n0, l0, n1, l1, n2, l2)) if n0 + n1 + n2 < lo_nodal(l0, l1, l2) else lo_zero()

    # A part of the self-energy has only one kernel, and the spin has no quadratic square.
    def coefficient(t: Nat, n0: Nat, l0: Nat, n1: Nat, l1: Nat, n2: Nat, l2: Nat) -> Nat:
        return (turned(n2, l2, n1, l1, n0, l0) if c == t + 3 else
                lo_zero() if 3 <= c or c == 2 and t == 1 else
                mixed(n0, l0, n1, l1, n2, l2) if t == 0 else
                lo_given(c + 1, n0, l0, n1, l1, n2, l2) if t == 1 else
                lo_zero() if l0 % 2 == 1 else
                lo_plus(turned(n0, l0, n1, l1, n2, l2), lo_minus(lo_repulsion(n0, l0, n1, l1, n2, l2))) if c == 0 else
                turned(n0, l0, n1, l1, n2, l2))

    # Tables with one index are the fastest, so we stack the three kernels.
    kernel_size = lo_size(11)
    line_size = lo_size(12)
    @table(3 * kernel_size)
    def kernel(i: Nat) -> Nat:
        x = lo_slot(11, i % kernel_size)
        return coefficient(i // kernel_size, lo_k(x), lo_partner(lo_u(x), lo_v(x), lo_r(x)), lo_j(x), lo_u(x), lo_h(x) - lo_j(x), lo_v(x))

    # If the radial functions are smaller than this, then their product with a row of a kernel is within its own rounding errors.
    @table(3 * line_size)
    def faint(i: Nat) -> Nat:
        count = lo_line_count(i % line_size)
        right = i // line_size * kernel_size + lo_line_start(i % line_size)
        return count * 2 * lo_one() // (sum(lo_abs(kernel(right + k)) for k in range(count)) + 1)

    # How much each entry of the tail counts in its two norms.
    @table(2 - 2 * leg, lo_size(17))
    def emphasis(crossed: Nat, i: Nat) -> Nat:
        return lo_tail_copies(i) * lo_emphasis(c, crossed, lo_v(lo_slot(17, i)) % 2, lo_tail_degrees(i))

    # This is 1 if the claims at the node j are true.
    def node(j: Nat) -> Nat:
        @table(3, lo_side)
        def stair(t: Nat, degree: Nat) -> Nat:
            return lo_stair(c, t, j, degree)

        # The columns of both factors follow each other, each with its own number of stretches. We'll check that the stretches know their owners.
        columns = lo_size(13)
        @table(columns)
        def length(q: Nat) -> Nat:
            x = lo_slot(13, q)
            return lo_below(lo_h(x), stair(lo_k(x), 2 * lo_u(x) + lo_v(x)))
        def stretches(page: Nat, count: Nat) -> Nat:
            return sum(lo_stretches(length(40 * page + q)) for q in range(count))
        @table(columns // 40)
        def page_size(page: Nat) -> Nat:
            return stretches(page, 40)
        @table(columns // 40 + 1)
        def page_start(page: Nat) -> Nat:
            return sum(page_size(p) for p in range(page))
        @table(columns + 1)
        def start(q: Nat) -> Nat:
            return page_start(q // 40) + stretches(q // 40, q % 40)
        used = start(columns)
        # The column that a stretch belongs to, by bisection.
        @table(used)
        def owner(s: Nat) -> Nat:
            def bit(q: Nat, size: Nat) -> Nat:
                return q + size if q + size < columns and start(q + size) <= s else q
            def digit(q: Nat, size: Nat) -> Nat:
                return bit(bit(bit(bit(q, 8 * size), 4 * size), 2 * size), size)
            return digit(digit(digit(digit(0, 0x1000), 0x100), 0x10), 1)

        # The matrix of the weight. We sum over its multipoles, and then over the terms in a product of radial
        # functions.
        active = min(lo_reach(c, 0, j), 1)
        @table(lo_size(15) * active)
        def angular(i: Nat) -> Nat:
            x = lo_slot(15, i)
            count = lo_u(x) + 1
            left = lo_row(10, 5, lo_u(x), lo_v(x), 0, lo_h(x))
            right = lo_row(16, lo_u(x) + lo_v(x), 0, 0, 0, lo_k(x)) + (lo_v(x) - lo_u(x)) // 2
            return lo_raised(lo_sum(count, sum(lo_times(lo_fixed_matrix(lo_back(left, count, k)), lo_fixed_overlap(leg, j, lo_back(right, count, k)))
                                               for k in range(count))) if lo_k(x) + (lo_u(x) + lo_v(x)) <= lo_top else lo_zero())
        @table(lo_size(15) * active // 16)
        def angular_alone(s: Nat) -> Nat:
            return lo_alone(sum(lo_left_pair(angular(lo_at(s, g, 0)), angular(lo_at(s, g, 1))) for g in range(8)))
        def element(m: Nat, n1: Nat, l1: Nat, n2: Nat, l2: Nat) -> Nat:
            count = n1 + n2 + 1
            left = lo_row(15, m, l1, l2, 0, 0)
            right = lo_row(18, n2, l1, l2, 0, n1)
            def stretch(a: Nat, b: Nat) -> Nat:
                def d(g: Nat, i: Nat) -> Nat:
                    return angular(lo_at(a, g, i)) - lo_fixed_product(lo_at(b, g, 1 - i))
                return lo_join(angular_alone(a) + lo_product_alone(b),
                               sum(lo_high(d(g, 0), d(g, 1)) for g in range(8)), sum(lo_low(d(g, 0), d(g, 1)) for g in range(8)))
            return lo_long(count, left, right, sum(stretch(left // 16 + s, right // 16 + s) for s in range(lo_stretches(count))))
        @table(lo_order() + 1)
        def width(m: Nat) -> Nat:
            return lo_below(m, lo_reach(c, 0, j) - m)
        # We store one triangle, whose entries off the diagonal count twice.
        def upper(m: Nat, n: Nat, l: Nat, beyond: Nat) -> Nat:
            row = lo_position(m, n, l)
            k = lo_corner(row) + beyond
            return (lo_multiple(lo_triangle(row, k), element(m, n, l, lo_n(m, k), lo_l(m, k)) if l <= lo_l(m, k) else element(m, lo_n(m, k), lo_l(m, k), n, l))
                    if row <= k and k < width(m) else lo_zero())
        triangle = lo_size(14) * active // 16
        @table(16 * triangle)
        def gram(i: Nat) -> Nat:
            x = lo_slot(14, i)
            return lo_raised(upper(lo_h(x), lo_u(x), lo_v(x), lo_k(x)))
        # For long products, we tabulate Winograd's terms, the steps, the sketches, and Winograd's terms for those.
        @table(triangle)
        def gram_alone(s: Nat) -> Nat:
            return lo_alone(sum(lo_left_pair(gram(lo_at(s, g, 0)), gram(lo_at(s, g, 1))) for g in range(8)))
        @table(triangle)
        def gram_step(s: Nat) -> Nat:
            return lo_step(sum(lo_abs(lo_lowered(gram(lo_back(16 * s, 16, k)))) for k in range(16)))
        @table(8 * triangle)
        def gram_sketch(i: Nat) -> Nat:
            return lo_left_sketch(gram_step(i // 8), gram(2 * i), gram(2 * i + 1))
        @table(triangle)
        def gram_cross(s: Nat) -> Nat:
            return sum(lo_left_cross(gram_sketch(lo_back(8 * s, 8, g))) for g in range(8))

        # The kernels at this node, as matrices with a column for each subshell (n, l) of their last vector.
        @table((lo_order() + 1) * lo_side)
        def sampler(i: Nat) -> Nat:
            return lo_round(lo_radial(i % lo_side, i // lo_side, lo_node(j))) if i // lo_side + i % lo_side <= lo_order() else lo_zero()
        @table(lo_order() + 1, lo_order() + 2)
        def sampler_size(l: Nat, count: Nat) -> Nat:
            return sum(lo_abs(sampler(l * lo_side + k)) for k in range(count))
        @table((3 - leg) * line_size)
        def line(i: Nat) -> Nat:
            l = lo_line_l(i % line_size)
            count = lo_line_count(i % line_size)
            def over_radials(left: Nat, right: Nat) -> Nat:
                return lo_sum(count, sum(lo_times(sampler(lo_back(left, count, k)), kernel(lo_back(right, count, k))) for k in range(count)))
            return (lo_zero() if sampler_size(l, count) < faint(i) else
                    over_radials(l * lo_side, i // line_size * kernel_size + lo_line_start(i % line_size)))
        def entry(t: Nat, m: Nat, n1: Nat, l1: Nat, n2: Nat, l2: Nat) -> Nat:
            def over_partners(count: Nat, left: Nat, right: Nat) -> Nat:
                return lo_sum(count, sum(lo_times(lo_fixed_matrix(lo_back(left, count, k)), line(lo_back(right, count, k))) for k in range(count)))
            return (over_partners(lo_partners(n1 + n2, l1, l2), lo_row(10, 0, l1, l2, 0, m), t * line_size + lo_row(12, n1 + n2, l1, l2, 0, n1))
                    if 0 < lo_room(n1 + n2, l1, l2) and 2 * n1 + l1 < stair(t, 2 * n2 + l2) else lo_zero())
        # The norm of the entries that we don't keep, and then that of all the errors in a kernel's matrices.
        def dropped(t: Nat, x: Nat, number: Nat) -> Nat:
            return 0 if number == lo_zero() or 2 * lo_r(x) + lo_u(x) < stair(t, 2 * (lo_h(x) - lo_r(x)) + lo_v(x)) else lo_square(8, number)
        @table(3 - leg)
        def neglect(t: Nat) -> Real:
            return lo_root(8, sum(dropped(t, lo_slot(12, i), line(t * line_size + i)) for i in range(line_size)))
        def error(t: Nat) -> Real:
            return lo_gain(j) * lo_kernel_error(leg) + lo_summing(12) + neglect(t) + lo_summing(19)

        # The two factors.
        @table(2)
        def scale(t: Nat) -> Nat:
            return lo_scale(c, t, j) + 1
        @table(16 * used)
        def factor(i: Nat) -> Nat:
            q = owner(i // 16)
            k = i - 16 * start(q)
            x = lo_slot(13, q)
            m = lo_h(x)
            return lo_multiple(scale(lo_k(x)), entry(lo_k(x), m, lo_n(m, k), lo_l(m, k), lo_u(x), lo_v(x))) if k < length(q) else lo_zero()
        @table(used)
        def factor_alone(s: Nat) -> Nat:
            return lo_alone(sum(lo_right_pair(factor(lo_at(s, g, 0)), factor(lo_at(s, g, 1))) for g in range(8)))
        @table(used)
        def factor_step(s: Nat) -> Nat:
            return lo_step(sum(lo_abs(factor(lo_back(16 * s, 16, k))) for k in range(16)))
        @table(8 * used)
        def factor_sketch(i: Nat) -> Nat:
            return lo_right_sketch(factor_step(i // 8), factor(2 * i), factor(2 * i + 1))
        @table(used)
        def factor_cross(s: Nat) -> Nat:
            return sum(lo_right_cross(factor_sketch(lo_back(8 * s, 8, g))) for g in range(8))

        # Their products take most of the time. The quadratic square has no weight.
        @table(3)
        def allowed(t: Nat) -> Nat:
            return lo_tolerance(c, t, j)
        def weigh(tolerance: Nat, count: Nat, left: Nat, right: Nat) -> Nat:
            threshold = lo_threshold(tolerance, count)
            def stretch(a: Nat, b: Nat) -> Nat:
                steps = gram_step(a) * factor_step(b)
                def couple(g: Nat) -> Nat:
                    return gram_sketch(lo_back(8 * a, 8, g)) - factor_sketch(lo_back(8 * b, 8, g))
                def d(g: Nat, i: Nat) -> Nat:
                    return gram(lo_at(a, g, i)) - factor(lo_at(b, g, 1 - i))
                return (lo_zero() if steps <= threshold else
                        lo_rough(steps, gram_cross(a) + factor_cross(b) - sum(lo_cross(couple(g)) for g in range(8)))
                        if steps // lo_limb() < threshold else
                        lo_join(gram_alone(a) + factor_alone(b),
                                sum(lo_high(d(g, 0), d(g, 1)) for g in range(8)), sum(lo_low(d(g, 0), d(g, 1)) for g in range(8))))
            return lo_long(count, left, right, sum(stretch(left // 16 + s, right // 16 + s) for s in range(lo_stretches(count))))
        @table(16 * used)
        def weighted(i: Nat) -> Nat:
            q = owner(i // 16)
            k = i - 16 * start(q)
            x = lo_slot(13, q)
            return lo_raised(weigh(allowed(2), length(q) - lo_corner(k), lo_gram_row(lo_h(x), k), lo_corner(i))
                             if lo_k(x) == 0 and k < length(q) else factor(i))
        @table(used)
        def weighted_alone(s: Nat) -> Nat:
            return lo_alone(sum(lo_left_pair(weighted(lo_at(s, g, 0)), weighted(lo_at(s, g, 1))) for g in range(8)))
        @table(used)
        def weighted_step(s: Nat) -> Nat:
            return lo_step(sum(lo_abs(lo_lowered(weighted(lo_back(16 * s, 16, k)))) for k in range(16)))
        @table(8 * used)
        def weighted_sketch(i: Nat) -> Nat:
            return lo_left_sketch(weighted_step(i // 8), weighted(2 * i), weighted(2 * i + 1))
        @table(used)
        def weighted_cross(s: Nat) -> Nat:
            return sum(lo_left_cross(weighted_sketch(lo_back(8 * s, 8, g))) for g in range(8))
        def product(tolerance: Nat, count: Nat, left: Nat, right: Nat) -> Nat:
            threshold = lo_threshold(tolerance, count)
            def stretch(a: Nat, b: Nat) -> Nat:
                steps = weighted_step(a) * factor_step(b)
                def couple(g: Nat) -> Nat:
                    return weighted_sketch(lo_back(8 * a, 8, g)) - factor_sketch(lo_back(8 * b, 8, g))
                def d(g: Nat, i: Nat) -> Nat:
                    return weighted(lo_at(a, g, i)) - factor(lo_at(b, g, 1 - i))
                return (lo_zero() if steps <= threshold else
                        lo_rough(steps, weighted_cross(a) + factor_cross(b) - sum(lo_cross(couple(g)) for g in range(8)))
                        if steps // lo_limb() < threshold else
                        lo_join(weighted_alone(a) + factor_alone(b),
                                sum(lo_high(d(g, 0), d(g, 1)) for g in range(8)), sum(lo_low(d(g, 0), d(g, 1)) for g in range(8))))
            return lo_long(count, left, right, sum(stretch(left // 16 + s, right // 16 + s) for s in range(lo_stretches(count))))
        # An entry of a square. The weight's other triangle gives the transposed product.
        def square(t: Nat, m: Nat, n1: Nat, l1: Nat, n2: Nat, l2: Nat) -> Nat:
            p = lo_column(t, m, n1, l1)
            q = lo_column(t, m, n2, l2)
            count = min(length(p), length(q))
            def dot(a: Nat, b: Nat) -> Nat:
                return product(allowed(t), count, 16 * start(a), 16 * start(b))
            return (lo_zero() if count == 0 else
                    lo_fraction(lo_boost(), scale(0) * scale(0), lo_plus(dot(p, q), dot(q, p))) if t == 0 else
                    lo_fraction(1, scale(1) * scale(1), dot(p, q)))

        # The errors of the squares.
        @table(columns)
        def column_size(q: Nat) -> Nat:
            return sum(lo_abs(factor(16 * start(q) + k)) for k in range(length(q)))
        def column_sums(power: Nat) -> Real:
            return sum((column_size(lo_column(0, m, lo_n(m, k), lo_l(m, k))) * lo_ulp / scale(0)) ** power
                       for m in range(lo_order() + 1) for k in range(lo_below(m, lo_top + 1)))
        weighing_error = lo_weighing_error(lo_long_units(c, 2, j) / scale(0), column_sums(1), sqrt(column_sums(2)))
        def units(t: Nat) -> Nat:
            return lo_heaviest(t) * lo_long_units(c, t, j) // (scale(t) * scale(t)) + 2
        # The diagonal of a square gives the weighted norms of its factor's columns.
        def own(t: Nat, m: Nat, k: Nat) -> Nat:
            return square(t, m, lo_n(m, k), lo_l(m, k), lo_n(m, k), lo_l(m, k))
        @table(2)
        def own_size(t: Nat) -> Nat:
            return sum(lo_abs(own(t, m, k)) for m in range(lo_order() + 1) for k in range(lo_below(m, lo_top + 1)))
        def square_error(t: Nat, slight: Real) -> Real:
            return slight + lo_square_error(t, own_size(t) * lo_ulp + lo_trace_error(slight, units(t)), error(t))
        slight_error = square_error(0, weighing_error) + square_error(1, 0)

        # The tail.
        def residue(m: Nat, n1: Nat, l1: Nat, n2: Nat, l2: Nat) -> Nat:
            return lo_plus(lo_plus(square(0, m, n1, l1, n2, l2), square(1, m, n1, l1, n2, l2)),
                           lo_plus(entry(2, m, n1, l1, n2, l2), entry(2, m, n2, l2, n1, l1)))
        @table(lo_size(17) * (1 - leg))
        def tail(i: Nat) -> Nat:
            x = lo_slot(17, i)
            return lo_zero() if lo_tail_copies(i) == 0 else lo_multiple(lo_zoom(c, j), residue(lo_h(x), lo_r(x), lo_u(x), lo_k(x), lo_v(x)))

        # For the multipoles of its diagonals at the points, we take the steps that led to the matrix of the weight, in reverse.
        limit = lo_limit(c, 3, j)
        @table(lo_size(17) * (1 - leg))
        def folded(i: Nat) -> Nat:
            return lo_multiple(lo_tail_copies(i) * lo_spins(c) ** (lo_v(lo_slot(17, i)) % 2), tail(i))
        def narrow(m: Nat, l1: Nat, l2: Nat, n: Nat) -> Nat:
            def across(n2: Nat) -> Nat:
                count = lo_kept(limit - (2 * n2 + l2), l1) - (n - n2)
                return lo_sum(count, sum(lo_times(lo_fixed_product(lo_row(18, n2, l1, l2, 0, k + (n - n2)) + n),
                                                  folded(lo_row(17, m, l1, l2, 0, k + (n - n2)) + n2)) for k in range(count)))
            rows = lo_kept(limit - l1, l2) if (l1 + l2) % 2 == 0 and 2 * n + l1 + l2 < limit and n + l1 + l2 <= lo_top else 0
            return lo_sum(rows, sum(across(n2) for n2 in range(rows)))
        @table(lo_size(15) * (1 - leg))
        def narrowed(i: Nat) -> Nat:
            x = lo_slot(15, i)
            return narrow(lo_h(x), lo_u(x), lo_v(x), lo_k(x))
        def coupled(sign: Nat, l: Nat, n: Nat, l1: Nat, l2: Nat) -> Nat:
            count = l1 + 1 if (l1 + l2) % 2 == 0 and l2 <= l + l1 and l2 <= lo_order() else 0
            return lo_signed(sign * (l2 % 2), lo_sum(count, sum(lo_times(lo_fixed_matrix(lo_row(10, 6, l1, l2, 0, (l + l1 - l2) // 2) + m),
                                                                         narrowed(lo_row(15, m, l1, l2, 0, 0) + n)) for m in range(count))))
        @table(2 - 2 * leg, lo_size(16))
        def gathered(sign: Nat, i: Nat) -> Nat:
            x = lo_slot(16, i)
            return lo_sum(lo_h(x) // 2 + 1, sum(coupled(sign, 2 * lo_k(x), lo_r(x), l1, lo_h(x) - l1) for l1 in range(lo_h(x) // 2 + 1)))
        @table(2 - 2 * leg, lo_top + 1, lo_top + 1)
        def diagonal(sign: Nat, l: Nat, p: Nat) -> Nat:
            def part(half: Nat) -> Nat:
                count = lo_top + 1 - 2 * half if l % 2 == 0 and l <= 2 * half else 0
                return lo_sum(count, sum(lo_times(gathered(sign, lo_row(16, 2 * half, 0, 0, 0, n) + l // 2), lo_fixed_radial(half, p, n))
                                         for n in range(count)))
            return lo_sum(lo_order() + 1, sum(part(half) for half in range(lo_order() + 1)))

        # The norms of the tail and of its diagonals, with all their errors, must be below the claims.
        def tail_passes() -> Nat:
            zoom = lo_zoom(c, j)
            tail_error = zoom * (sqrt(2) * (2 * (slight_error + error(2))) + 2 * lo_rounding(17, units(0) + units(1)))
            @table(2)
            def tail_norm(crossed: Nat) -> Real:
                return lo_root(0x400_0000, sum(emphasis(crossed, i) * lo_square(0x400_0000, tail(i)) for i in range(lo_size(17))))
            left_out = lo_root(0x400_0000, sum(lo_tail_copies(i) * (0 if lo_tail_degrees(i) < limit else 1) * lo_square(0x400_0000, tail(i))
                                               for i in range(lo_size(17))))
            def norm_bound(crossed: Nat) -> Real:
                return (tail_norm(crossed) + sqrt(lo_emphasis(c, crossed, 1, 2 * lo_top)) * tail_error) / zoom
            def diagonal_bound(sign: Nat, tilt: Real) -> Real:
                computed = sqrt(sum((lo_value(diagonal(sign, l, p)) + lo_point_root(p) * (zoom * tilt * lo_twins(j, l, p))) ** 2
                                    for l in range(lo_top + 1) for p in range(lo_top + 1)))
                return (1.001 * (computed + 1e-4) + lo_centre * (lo_spins(c) * (tail_error + left_out))) / zoom
            overlap = sum(lo_multiplicity(a, 0, b, 0) * (lo_sea(a) * lo_sea(b) * lo_value(tail(lo_row(17, 0, 0, 0, 0, a) + b))
                                                         + abs(lo_sea(a) * lo_sea(b)) * tail_error)
                          for a in range(lo_half + 1) for b in range(lo_half + 1))
            return (1 if 0 < zoom and tail_norm(0) < 100
                    and all(diagonal(sign, l, p) < lo_invalid() for sign in range(2) for l in range(lo_top + 1) for p in range(lo_top + 1))
                    and norm_bound(0) <= lo_claim(c, 0, j)
                    and all(sqrt(lo_sphere() * norm_bound(1) ** 2 + 2 * diagonal_bound(sign, 0) ** 2) <= lo_claim(c, sign + 1, j) for sign in range(2))
                    and diagonal_bound(0, lo_tilt(c)) <= lo_claim(c, 3, j) and overlap / zoom <= lo_claim(c, 4, j) else 0)

        # The self-energy is a trace.
        def energy_passes() -> Nat:
            trace = sum(lo_degeneracy(m) * sum((lo_species - (-1) ** lo_l(m, k)) * lo_value(own(0, m, k)) + lo_value(own(1, m, k)) / lo_species
                                               for k in range(lo_below(m, lo_top + 1))) for m in range(lo_order() + 1))
            @table(lo_longest)
            def plasmon(k: Nat) -> Real:
                return lo_plasmon(j, lo_n(0, k), lo_l(0, k))
            gain = sum(plasmon(k) * lo_value(entry(1, 0, lo_n(0, k), lo_l(0, k), 0, 0)) for k in range(lo_longest))
            energy_error = (2 / sqrt(lo_species) * sum(abs(plasmon(k)) * error(1) for k in range(lo_longest))
                            + 6 * lo_trace_error(slight_error, units(0) + units(1)))
            return (1 if all(entry(1, 0, lo_n(0, k), lo_l(0, k), 0, 0) < lo_invalid() for k in range(lo_longest))
                    and (sqrt(2) / sqrt(3)) ** 3 * energy_error
                    + abs((sqrt(2) / sqrt(3)) ** 3 * (2 / sqrt(lo_species) * gain - trace) - lo_claimed_energy(c, j)) <= lo_claimed_error(c, j) else 0)

        # The comparisons with 100 and 128 only show that no number is invalid.
        return (1 if all(column_size(q) < 128 * lo_one() and all(owner(start(q) + s) == q for s in range(lo_stretches(length(q)))) for q in range(columns))
                and all(own_size(t) < 128 * lo_one() for t in range(2)) and all(neglect(t) < 100 for t in range(3 - leg))
                and (tail_passes() if leg == 0 else energy_passes()) == 1 else 0)

    # The mean field comes from the charge channel at zero transfer.
    def field(n: Nat) -> Real:
        return 2 * sum(lo_radial(n0, 0, 0) * lo_source(t, n1) * (lo_value(coefficient(t, n0, 0, n1, 0, n, 0)) if n0 + n1 + n <= lo_order() else 0)
                       for t in range(2) for n1 in range(lo_order() + 1) for n0 in range(lo_order() + 1))
    field_error = 2 * sum(abs(lo_radial(n0, 0, 0) * lo_source(t, n1)) * lo_kernel_error(0)
                          for t in range(2) for n1 in range(lo_order() + 1) for n0 in range(lo_order() + 1))

    # The masses of the kernels limit their growth at complex transfers.
    def mass(t: Nat) -> Real:
        return lo_root(0x10_0000_0000, sum(lo_square(lo_discount(lo_slot(11, i)) * 0x10_0000_0000, kernel(t * kernel_size + i)) for i in range(kernel_size)))

    return (1 if all(all(kernel(t * kernel_size + i) < lo_invalid() for i in range(kernel_size))
                     and mass(t) + lo_kernel_error(leg) <= lo_mass() for t in range(3))
            and (c != 1 or sqrt(sum((field_error + abs(field(n) - lo_field(n))) ** 2 for n in range(lo_top + 1))) <= lo_field_error())
            and all(j % lo_lanes != lane or node(j) == 1 for lane in range(lo_lanes) for j in range(lo_nodes() + 1)) else 0)

# lo_fast_verdict = optimised(lo_verdict, small=50, inline="square",
#                             eager="element weigh product across coupled part factor weighted line gram tail neglect column_size tail_norm")
# GENERATED by speed.py, down to the next empty line. Read lo_verdict instead, which Lean proves equal to it.
def lo_fast_verdict_inlined() -> Nat:
    def never() -> Nat:
        x_352 = lo_size(0)
        x_353 = lo_locate(0)
        x_354 = lo_slot(0, 0)
        x_355 = lo_j(0)
        x_356 = lo_u(0)
        x_357 = lo_v(0)
        x_358 = lo_k(0)
        x_359 = lo_partner(0, 0, 0)
        x_360 = lo_r(0)
        x_361 = lo_h(0)
        x_362 = lo_nodal(0, 0, 0)
        x_363 = lo_even_first(0)
        x_364 = lo_number(0, 0, 0, 0)
        x_365 = lo_row(0, 0, 0, 0, 0, 0)
        x_366 = lo_read(0, 0)
        x_367 = lo_entry(0, 0)
        x_368 = lo_stop(0, 0)
        x_369 = lo_digits(0, 0)
        x_370 = lo_zero()
        x_371 = lo_given(0, 0, 0, 0, 0, 0, 0)
        x_372 = lo_invalid()
        x_373 = lo_multiple(0, 0)
        x_374 = lo_minus(0)
        x_375 = lo_sum(0, 0)
        x_376 = lo_plus(0, 0)
        x_377 = lo_one()
        x_378 = lo_limb()
        x_379 = lo_high(0, 0)
        x_380 = lo_low(0, 0)
        x_381 = lo_times(0, 0)
        x_382 = lo_kind(0)
        x_383 = lo_matrix_a(0, 0, 0, 0)
        x_384 = lo_matrix_b(0, 0, 0, 0)
        x_385 = lo_length(0, 0, 0, 0)
        x_386 = lo_route(0, 0, 0, 0, 0, 0, 0, 0)
        x_387 = lo_count(0)
        x_388 = lo_back(0, 0, 0)
        x_389 = lo_left(0, 0)
        x_390 = lo_right(0, 0)
        x_391 = lo_place(0, 0, 0, 0, 0, 0)
        x_392 = lo_even_size(0)
        x_393 = lo_repulsion(0, 0, 0, 0, 0, 0)
        x_394 = lo_abs(0)
        x_395 = lo_reach(0, 0, 0)
        x_396 = lo_stair(0, 0, 0, 0)
        x_397 = lo_stretches(0)
        x_398 = lo_raised(0)
        x_399 = lo_at(0, 0, 0)
        x_400 = lo_pair(0, 0)
        x_401 = lo_left_pair(0, 0)
        x_402 = lo_alone(0)
        x_403 = lo_join(0, 0, 0)
        x_404 = lo_long(0, 0, 0, 0)
        x_405 = lo_corner(0)
        x_406 = lo_triangle(0, 0)
        x_407 = lo_l(0, 0)
        x_408 = lo_n(0, 0)
        x_409 = lo_lowered(0)
        x_410 = lo_span()
        x_411 = lo_step(0)
        x_412 = lo_steps(0, 0)
        x_413 = lo_couple(0, 0)
        x_414 = lo_left_sketch(0, 0, 0)
        x_415 = lo_cross(0)
        x_416 = lo_left_cross(0)
        x_417 = lo_room(0, 0, 0)
        x_418 = lo_partners(0, 0, 0)
        x_419 = lo_square(0, 0)
        x_420 = lo_right_pair(0, 0)
        x_421 = lo_right_sketch(0, 0, 0)
        x_422 = lo_right_cross(0)
        x_423 = lo_threshold(0, 0)
        x_424 = lo_rough(0, 0)
        x_425 = lo_column(0, 0, 0, 0)
        x_426 = lo_padded(0)
        x_427 = lo_long_units(0, 0, 0)
        x_428 = lo_heaviest(0)
        x_429 = lo_fraction(0, 0, 0)
        x_430 = lo_spins(0)
        x_431 = lo_radials(0, 0)
        x_432 = lo_kept(0, 0)
        x_433 = lo_signed(0, 0)
        x_434 = lo_multiplicity(0, 0, 0, 0)
        x_435 = lo_degeneracy(0)
        x_436 = lo_discount(0)
        x_437 = lo_lanes
        return 0
    return 0
def lo_fast_verdict_lo_unpack(f_4: Nat, n0_5: Nat, l0_6: Nat, n1_7: Nat, l1_8: Nat, n2_9: Nat, l2_10: Nat) -> Nat:
    x_438 = (((l0_6 + l1_8) + l2_10) // 2)
    x_439 = lo_box((((((11 * lo_side) + l2_10) * lo_side) * lo_side) + ((l1_8 * lo_side) + (n1_7 + n2_9))))
    x_440 = (((x_439 // 0x1000000) + (((n1_7 * ((x_439 // 0x1000) % 0x1000)) + (x_438 - (l2_10 if l1_8 <= l2_10 else l1_8))) * (x_439 % 0x1000))) + n0_5)
    x_441 = ((f_4 * lo_groups) + (x_440 // 8))
    x_442 = lo_grades(x_441)
    x_443 = lo_bit((8 * (x_440 % 8)))
    x_444 = lo_skip(lo_group_start(x_441), (x_442 % x_443))
    x_445 = (x_444 + 15)
    x_446 = (x_445 // 32)
    x_447 = lo_book(((x_442 // x_443) % 256), ((((lo_stream(x_446) * 0x100000000) + lo_stream((x_446 + 1))) // lo_bit((32 - (x_445 % 32)))) % lo_bit(15)))
    x_448 = ((x_447 // 64) - 1)
    x_449 = lo_bit(x_448)
    x_450 = ((x_444 + (x_447 % 16)) + x_448)
    x_451 = (x_450 // 32)
    x_452 = ((((x_447 // 16) - (4 * x_448)) * x_449) + ((((lo_stream(x_451) * 0x100000000) + lo_stream((x_451 + 1))) // lo_bit((32 - (x_450 % 32)))) % x_449))
    x_453 = lo_quantum(f_4, n1_7, l1_8, (l0_6 % 2), (((n0_5 + n1_7) + n2_9) + x_438))
    return ((0x200000000000000 + (x_453 * (x_452 // 2))) - (x_453 * ((x_452 % 2) * x_452)))
def lo_fast_verdict_lo_unmixed(f_13: Nat, n0_14: Nat, l0_15: Nat, n1_16: Nat, l1_17: Nat, n2_18: Nat, l2_19: Nat) -> Nat:
    def branch_454() -> Nat:
        x_455 = (l0_15 + l2_19)
        x_456 = (x_455 + l1_17)
        return (lo_fast_verdict_lo_unpack(0, n0_14, l0_15, n2_18, l2_19, n1_16, l1_17) if (((n0_14 + n2_18) + n1_16) < (((lo_order() + 1) - (x_456 // 2)) if (((x_456 % 2) == 0) and ((l0_15 <= (l2_19 + l1_17)) and ((l2_19 <= (l0_15 + l1_17)) and (l1_17 <= x_455)))) else 0)) else 0x200000000000000)
    def branch_457() -> Nat:
        x_458 = (l1_17 + l0_15)
        x_459 = (x_458 + l2_19)
        x_460 = (lo_fast_verdict_lo_unpack(0, n1_16, l1_17, n0_14, l0_15, n2_18, l2_19) if (((n1_16 + n0_14) + n2_18) < (((lo_order() + 1) - (x_459 // 2)) if (((x_459 % 2) == 0) and ((l1_17 <= (l0_15 + l2_19)) and ((l0_15 <= (l1_17 + l2_19)) and (l2_19 <= x_458)))) else 0)) else 0x200000000000000)
        x_461 = (l1_17 + l2_19)
        x_462 = (x_461 + l0_15)
        x_463 = (lo_fast_verdict_lo_unpack(0, n1_16, l1_17, n2_18, l2_19, n0_14, l0_15) if (((n1_16 + n2_18) + n0_14) < (((lo_order() + 1) - (x_462 // 2)) if (((x_462 % 2) == 0) and ((l1_17 <= (l2_19 + l0_15)) and ((l2_19 <= x_458) and (l0_15 <= x_461)))) else 0)) else 0x200000000000000)
        x_464 = ((((0x200000000000000 + (lo_species * (x_460 - 0x200000000000000))) - (lo_species * (0x200000000000000 - x_460))) if ((x_460 < 0xff00000000000000) and ((lo_species * (0x200000000000000 - x_460)) <= 0x200000000000000)) else 0xff00000000000000) + ((0x400000000000000 - x_463) if (x_463 <= 0x400000000000000) else 0xff00000000000000))
        return (((x_464 + 0x200000000000000) - 0x400000000000000) if ((x_464 < 0xff00000000000000) and (0x400000000000000 <= (x_464 + 0x200000000000000))) else 0xff00000000000000)
    def branch_465() -> Nat:
        x_466 = (l1_17 + l2_19)
        x_467 = (x_466 + l0_15)
        return (lo_fast_verdict_lo_unpack(0, n1_16, l1_17, n2_18, l2_19, n0_14, l0_15) if (((n1_16 + n2_18) + n0_14) < (((lo_order() + 1) - (x_467 // 2)) if (((x_467 % 2) == 0) and ((l1_17 <= (l2_19 + l0_15)) and ((l2_19 <= (l1_17 + l0_15)) and (l0_15 <= x_466)))) else 0)) else 0x200000000000000)
    def branch_476(x_473: Nat) -> Nat:
        x_477 = (lo_fixed_strength // 0x10000000)
        x_478 = (x_473 // 0x10000000)
        return ((((x_477 * x_478) + 0x600000100000000) - (((0x1000000000000000 - (x_477 * (x_473 % 0x10000000))) - ((lo_fixed_strength % 0x10000000) * x_478)) // 0x10000000)) - (2 * (lo_fixed_strength + x_473)))
    def branch_468() -> Nat:
        x_469 = ((n0_14 + n2_18) + n1_16)
        x_470 = (l0_15 + l2_19)
        x_471 = (x_470 + l1_17)
        x_472 = (((lo_order() + 1) - (x_471 // 2)) if (((x_471 % 2) == 0) and ((l0_15 <= (l2_19 + l1_17)) and ((l2_19 <= (l0_15 + l1_17)) and (l1_17 <= x_470)))) else 0)
        x_473 = (lo_fast_verdict_lo_unpack(0, n0_14, l0_15, n2_18, l2_19, n1_16, l1_17) if (x_469 < x_472) else 0x200000000000000)
        x_474 = (lo_fast_verdict_lo_unpack(3, n0_14, l0_15, n2_18, l2_19, n1_16, l1_17) if (x_469 < x_472) else 0x200000000000000)
        x_475 = ((lo_fast_verdict_lo_unpack(4, n0_14, l0_15, n2_18, l2_19, n1_16, l1_17) if (x_469 < x_472) else 0x200000000000000) + ((0x400000000000000 - x_474) if (x_474 <= 0x400000000000000) else 0xff00000000000000))
        x_479 = ((branch_476(x_473) if ((lo_fixed_strength <= 0x400000000000000) and ((0x100000000000000 <= x_473) and (x_473 <= 0x300000000000000))) else 0xff00000000000000) + (((x_475 + 0x200000000000000) - 0x400000000000000) if ((x_475 < 0xff00000000000000) and (0x400000000000000 <= (x_475 + 0x200000000000000))) else 0xff00000000000000))
        return (((x_479 + 0x200000000000000) - 0x400000000000000) if ((x_479 < 0xff00000000000000) and (0x400000000000000 <= (x_479 + 0x200000000000000))) else 0xff00000000000000)
    def branch_480() -> Nat:
        x_481 = (l1_17 + l0_15)
        x_482 = (x_481 + l2_19)
        x_483 = (lo_fast_verdict_lo_unpack(3, n1_16, l1_17, n0_14, l0_15, n2_18, l2_19) if (((n1_16 + n0_14) + n2_18) < (((lo_order() + 1) - (x_482 // 2)) if (((x_482 % 2) == 0) and ((l1_17 <= (l0_15 + l2_19)) and ((l0_15 <= (l1_17 + l2_19)) and (l2_19 <= x_481)))) else 0)) else 0x200000000000000)
        x_484 = (l1_17 + l2_19)
        x_485 = (x_484 + l0_15)
        x_486 = ((((0x200000000000000 + (lo_species * (x_483 - 0x200000000000000))) - (lo_species * (0x200000000000000 - x_483))) if ((x_483 < 0xff00000000000000) and ((lo_species * (0x200000000000000 - x_483)) <= 0x200000000000000)) else 0xff00000000000000) + (lo_fast_verdict_lo_unpack(4, n1_16, l1_17, n2_18, l2_19, n0_14, l0_15) if (((n1_16 + n2_18) + n0_14) < (((lo_order() + 1) - (x_485 // 2)) if (((x_485 % 2) == 0) and ((l1_17 <= (l2_19 + l0_15)) and ((l2_19 <= x_481) and (l0_15 <= x_484)))) else 0)) else 0x200000000000000))
        return (((x_486 + 0x200000000000000) - 0x400000000000000) if ((x_486 < 0xff00000000000000) and (0x400000000000000 <= (x_486 + 0x200000000000000))) else 0xff00000000000000)
    def branch_487() -> Nat:
        x_488 = (l1_17 + l2_19)
        x_489 = (x_488 + l0_15)
        return (lo_fast_verdict_lo_unpack(4, n1_16, l1_17, n2_18, l2_19, n0_14, l0_15) if (((n1_16 + n2_18) + n0_14) < (((lo_order() + 1) - (x_489 // 2)) if (((x_489 % 2) == 0) and ((l1_17 <= (l2_19 + l0_15)) and ((l2_19 <= (l1_17 + l0_15)) and (l0_15 <= x_488)))) else 0)) else 0x200000000000000)
    return (branch_454() if (f_13 == 0) else (branch_457() if (f_13 == 1) else (branch_465() if (f_13 == 2) else (branch_468() if (f_13 == 3) else (branch_480() if (f_13 == 4) else branch_487())))))
def lo_fast_verdict_lo_pack(angle_21: Nat, s_22: Nat, h_23: Nat, u_24: Nat, v_25: Nat, j_26: Nat, r_27: Nat, i_28: Nat) -> Nat:
    def branch_490() -> Nat:
        x_491 = (((2 * h_23) + u_24) + v_25)
        return ((x_491 if ((x_491 % 2) == 0) else (x_491 + lo_side)) // 2)
    x_492 = lo_box((((((s_22 * lo_side) + (branch_490() if (s_22 < 10) else v_25)) * lo_side) * lo_side) + (((h_23 * lo_side) + u_24) if ((s_22 < 11) or (s_22 == 13)) else ((u_24 * lo_side) + h_23))))
    x_493 = lo_box((((((10 * lo_side) + (u_24 if ((s_22 == 1) or (s_22 == 7)) else (h_23 if ((s_22 == 3) or (s_22 == 4)) else v_25))) * lo_side) * lo_side) + (((0 if (s_22 == 0) else (2 if (s_22 <= 2) else (4 if (s_22 <= 5) else (3 if (s_22 <= 7) else 1)))) * lo_side) + (u_24 if ((s_22 == 0) or (s_22 == 8)) else (angle_21 if ((3 <= s_22) and (s_22 <= 5)) else h_23)))))
    return ((((((x_492 // 0x1000000) + (((j_26 * ((x_492 // 0x1000) % 0x1000)) + r_27) * (x_492 % 0x1000))) * 0x1000000) + ((x_493 // 0x1000000) + (i_28 * (x_493 % 0x1000)))) * 128) + (((u_24 // 2) + 1) if ((s_22 == 1) or (s_22 == 7)) else (((v_25 // 2) + 1) if ((s_22 == 2) or (s_22 == 6)) else ((h_23 + 1) if ((s_22 == 3) or (s_22 == 4)) else ((v_25 + 1) if (s_22 == 5) else ((u_24 if u_24 <= v_25 else v_25) + 1))))))
def lo_fast_verdict_lo_job(angle_29: Nat, s_30: Nat, address_31: Nat) -> Nat:
    x_494 = (s_30 + 1)
    def branch_495() -> Nat:
        x_496 = (lo_base(x_494) + address_31)
        x_497 = lo_page_owner((x_496 // 32))
        x_498 = (x_497 if (x_496 < lo_start((x_497 + 1))) else lo_owner(x_496, 0, 0x1000000))
        x_499 = lo_box(x_498)
        x_500 = (x_496 - lo_start(x_498))
        x_501 = (x_499 % 0x1000)
        x_502 = (x_500 // x_501)
        x_503 = ((x_499 // 0x1000) % 0x1000)
        x_504 = (x_502 // x_503)
        return (((((lo_label(x_498) + x_504) * 0x1000) + (x_502 - (x_504 * x_503))) * 0x1000) + (x_500 - (x_502 * x_501)))
    x_505 = (branch_495() if ((x_494 < 12) or (18 <= x_494)) else lo_slots(((lo_base(x_494) - lo_stored) + address_31)))
    x_506 = (x_505 // 0x1000000000000)
    x_507 = ((x_505 // 0x10000000000) % 256)
    x_508 = ((x_505 // 0x100000000) % 256)
    x_509 = ((x_505 // 0x1000000) % 256)
    x_510 = ((x_505 // 0x1000) % 0x1000)
    x_511 = (x_505 % 0x1000)
    def branch_512() -> Nat:
        x_513 = (x_510 if x_511 <= x_510 else x_511)
        x_514 = (x_511 if x_511 <= x_510 else x_510)
        x_515 = (x_506 - x_513)
        return lo_fast_verdict_lo_pack(angle_29, s_30, (x_513 - x_514), ((2 * x_514) + x_507), ((2 * x_515) + x_508), x_509, x_514, x_515)
    def branch_516() -> Nat:
        x_517 = (x_507 // 2)
        return lo_fast_verdict_lo_pack(angle_29, s_30, (x_506 + x_517), x_511, (x_508 - x_511), x_509, (x_510 + x_517), x_510)
    def branch_518() -> Nat:
        x_519 = (x_507 - (2 * x_510))
        return lo_fast_verdict_lo_pack(angle_29, s_30, (x_510 + x_511), (2 * x_506), (x_519 + (x_508 - (2 * x_511))), x_509, x_510, x_519)
    def branch_520() -> Nat:
        x_521 = (x_506 - x_510)
        return lo_fast_verdict_lo_pack(angle_29, s_30, x_511, (((2 * x_510) + x_507) - x_511), (((2 * x_521) + x_508) - x_511), x_509, x_521, x_510)
    return (lo_fast_verdict_lo_pack(angle_29, s_30, (x_511 + x_510), (x_506 + (x_507 - (2 * x_511))), (x_506 + (x_508 - (2 * x_510))), x_509, x_511, x_506) if (s_30 == 0) else (branch_512() if (s_30 == 2) else (branch_516() if (s_30 == 4) else (branch_518() if (s_30 == 5) else (branch_520() if (s_30 == 7) else (lo_fast_verdict_lo_pack(angle_29, s_30, x_506, x_507, x_508, x_509, x_510, x_511) if (s_30 == 8) else lo_fast_verdict_lo_pack(angle_29, s_30, x_506, x_507, x_508, x_509, x_511, x_510)))))))
def lo_fast_verdict(c_1: Nat) -> Nat:
    x_522 = (c_1 // 3)
    x_523 = (1 - (c_1 // 4))
    x_524 = lo_base(1)
    x_525 = lo_base(0)
    x_526 = (x_524 - x_525)
    x_527 = (c_1 % 3)
    @table((x_523 * x_526))
    def a0(i_2: Nat) -> Nat:
        x_528 = (x_525 + i_2)
        x_529 = lo_page_owner((x_528 // 32))
        x_530 = (x_529 if (x_528 < lo_start((x_529 + 1))) else lo_owner(x_528, 0, 0x1000000))
        x_531 = lo_box(x_530)
        x_532 = (x_528 - lo_start(x_530))
        x_533 = (x_531 % 0x1000)
        x_534 = (x_532 // x_533)
        x_535 = ((x_531 // 0x1000) % 0x1000)
        x_536 = (x_534 // x_535)
        x_537 = (((((lo_label(x_530) + x_536) * 0x1000) + (x_534 - (x_536 * x_535))) * 0x1000) + (x_532 - (x_534 * x_533)))
        x_538 = ((x_537 // 0x10000000000) % 256)
        x_539 = ((x_537 // 0x100000000) % 256)
        x_540 = ((x_537 // 0x1000) % 0x1000)
       … (the rest is unrolled code or a table)
assert all(lo_fast_verdict(c) == 1 for c in range(5))
```

The certificate's arrays, by value or by size: lo_grid_order = [16, 16, 24, 12]; lo_grid_last = [368, 424, 164, 403]; lo_grid: 4 × 426; lo_flow_sides = 16; lo_flow_weights = 44; lo_flow_terms = 59; lo_flow_screening = 0.004797871783933213; lo_flow_a: 44; lo_flow_b: 59; lo_flow_kappa: 17; lo_flow_u: 17 × 59; lo_flow_f0: 16 × 2 × 44; lo_flow_f1: 16 × 2 × 44; lo_flow_f3: 16 × 44; lo_order = 48; lo_momentum = 0.1712840226864157; lo_unit = 310.76670315326334; lo_chi: 49 × 49 × 49; lo_waves = 20; lo_wave: 20; lo_wave_decay: 20; lo_split_v: 44; lo_split_terms = 72; lo_split_rate: 72; lo_split_digits: 72 × 2; lo_cusp_terms = 33; lo_cusp_spread: 33; lo_cusp_shape: 2 × 33; lo_cusp_order = 4; lo_cusp_given: 2 × 49; lo_cusp_decay = 1.883033103475184e-05; lo_cusp_stretch = 0.934104383888653; lo_cusp_radius = 0.42839999999999995; lo_knots = 65; lo_knot: 65; lo_ramp_slope: 2 × 65; lo_ramp_cap = [5.108158654226965, 1.0000100000078354]; lo_strength = 0.16666666666666666; lo_boost = 40; lo_bound = 80.07999999999998; lo_mass = 0.17256629569929893; lo_height = 11.25; lo_spacing = 0.11080353201717025; lo_nodes = 235; lo_claim: 4 × 5 × 240; lo_gain: 240; lo_tau = [0.9885278512147742, 0.950010681010268]; lo_tau_height = [0.26311156763426913, 0.5544572689106422]; lo_parts = 200; lo_series: 2 × 97; lo_limit: 5 × 4 × 240; lo_cap: 5 × 3 × 97; lo_scale: 5 × 2 × 240; lo_tolerance: 5 × 3 × 240; lo_active = 194; lo_shells = 375; lo_shell_edge: 376; lo_sphere = 1.4332473236935597; lo_shell_share: 375; lo_burden_step: 194; lo_zoom: 3 × 240; lo_slice_norm = 8.145090592024004e-06; lo_price = 3.6019910550585192e-06; lo_tilt = [345.4387253678893, -950.623441042097, -53.1675377470106, 297.3497919192339]; lo_blur = 2.7586549555729607e-13; lo_sea: 25; lo_cusp_price = 9.22006526277445e-05; lo_chemical = 0.026486382956904246; lo_mean: 49; lo_occupation: 3069; lo_floor: 3069; lo_border: 3071; lo_zone_weight: 3070; lo_zones = 3069; lo_field_error = 9.848106635822942e-07; lo_radius_height = 22.25; lo_radius_spacing = 0.12235127518217155; lo_radii = 319; lo_point_digits: 97 × 2; lo_book: 95 × 32768; ….

## Proof

Comments that start with `-->` or `/->` are Lean's own output: what is new in the first goal and its hypotheses before the next tactic, apart from very long entries. In them, … is a subterm that hasn't changed since that goal or hypothesis was last shown.

```lean
-- Left out here: 2602 repetitive declarations (instAddLeftMonoReal_proof, instAddRightMonoReal_proof, instAddLeftStrictMonoReal_proof, …, lowerBound_of_facts).
open Jellium

theorem main : Facts → Claim (-0.079487) :=
  fun facts => lowerBound_of_facts facts
```
